# T–J model, by cluster bounds: a lower bound proved in Lean

## Problem

I want a rigorous lower bound on the ground-state energy per site of the t–J model on the square lattice at one-eighth hole doping, the usual model of the copper oxide planes in high-temperature superconductors. No site may hold two electrons. On the other states the Hamiltonian is H = Σ⟨ij⟩ [−Σσ (c†ᵢσ cⱼσ + c†ⱼσ cᵢσ) + J (Sᵢ·Sⱼ − nᵢnⱼ/4)], with J = 0.4 in units of the hopping, and there are 0.875 electrons per site, with any spins. The lattice is periodic, with L × L sites, in the limit of large L. The known value, from Dong et al.'s tensor-network calculation (arXiv:1908.10000), is -0.670.

Please use Anderson's cluster method, as Valentí, Stolze and Hirschfeld did for this model: write H as a sum of translates of a Hamiltonian on a finite cluster, and bound each by its lowest eigenvalue. The cluster's shape and weights are up to you, as are any terms that cancel in the sum. I want the tightest bound that this approach can give.

## Result

The exact value is at least -0.6960231. That is below the reference value by 3.9% of that value's size. The proof may go beyond the method asked for, which alone could give a much weaker bound.

## The claim in Lean 4

```lean
import Mathlib

open scoped Matrix

/-- The exchange between nearest neighbours. -/
noncomputable def exchange : ℝ := 0.4

/-- The number of electrons per site. -/
noncomputable def filling : ℝ := 0.875

/-- Operators on electrons at the sites `Λ`. A basis state is the set of occupied pairs
(site, spin). -/
abbrev Operator (Λ : Type) := Matrix (Finset (Λ × Fin 2)) (Finset (Λ × Fin 2)) ℝ

/-- Removes an electron of spin `σ` from site `x`, with a sign for each electron before it. -/
noncomputable def annihilate {Λ : Type} [LinearOrder Λ] (x : Λ) (σ : Fin 2) : Operator Λ :=
  .of fun s t =>
    if (x, σ) ∉ s ∧ t = insert (x, σ) s then
      (-1) ^ (s.filter fun m => toLex m < toLex (x, σ)).card
    else 0

/-- Moves an electron of either spin from `x` to `y`, or back. -/
noncomputable def hop {Λ : Type} [Fintype Λ] [LinearOrder Λ] (x y : Λ) : Operator Λ :=
  ∑ σ, ((annihilate y σ)ᵀ * annihilate x σ + (annihilate x σ)ᵀ * annihilate y σ)

/-- The projector onto a singlet of one electron at `x` and one at `y`, on states with no doubly
occupied site. It equals `n x * n y / 4 - S x · S y`. -/
noncomputable def singlet {Λ : Type} [Fintype Λ] [LinearOrder Λ] (x y : Λ) : Operator Λ :=
  let pair := annihilate x 0 * annihilate y 1 - annihilate x 1 * annihilate y 0
  (1 / 2 : ℝ) • (pairᵀ * pair)

/-- The sites of a periodic square lattice of side `L`, ordered row by row. Addition wraps round. -/
abbrev Site (L : ℕ) := Fin L ×ₗ Fin L

/-- The energy of the bond between `x` and `y`. -/
noncomputable def bond {L : ℕ} (x y : Site L) : Operator (Site L) :=
  -hop x y - exchange • singlet x y

noncomputable def hamiltonian (L : ℕ) [NeZero L] : Operator (Site L) :=
  ∑ x, (bond x (x + toLex (1, 0)) + bond x (x + toLex (0, 1)))

/-- `ψ` is a normalised state of `N` electrons, given by its amplitude on each basis state. The
Hamiltonian is real, so real amplitudes are enough. -/
def IsState {Λ : Type} [Fintype Λ] (N : ℕ) (ψ : Finset (Λ × Fin 2) → ℝ) : Prop :=
  (∀ s, s.card ≠ N → ψ s = 0) ∧ ∑ s, ψ s ^ 2 = 1

/-- The mean of the operator `A` in the state `ψ`. -/
noncomputable def mean {B : Type} [Fintype B] (A : Matrix B B ℝ) (ψ : B → ℝ) : ℝ :=
  ψ ⬝ᵥ A *ᵥ ψ

/-- On every large enough lattice, every state with no doubly occupied site has an energy per site
of at least `bound`. -/
def Claim (bound : ℝ) : Prop :=
  ∀ᶠ L : ℕ in Filter.atTop, ∀ [NeZero L], ∀ ψ, IsState ⌊filling * L ^ 2⌋₊ ψ →
    (∀ s (x : Site L), (x, 0) ∈ s → (x, 1) ∈ s → ψ s = 0) →
    L ^ 2 * bound ≤ mean (hamiltonian L) ψ
```

## Numerical facts

These assertions were checked in ball arithmetic. The proof assumes them, as the proposition `Facts` about exact real numbers, with their definitions in the namespace `Numerics`. A body of `...` stands for an array in the certificate.

```python
# The cluster Hamiltonian is a constant plus a sum of squares. This file expands the squares, gathers the terms that
# lattice symmetries identify, subtracts the t-J bond energy, and bounds whatever fails to cancel.
# Parts marked "hint" only unpack, sort and search. The proof never looks inside them, and uses only the assertions.
bits = 64

coupling = real(0.4)
density = real(0.875)
claimed = real(-0.6960231)

# ---- One site. Its states are hole, up, down. The types are 1, z = hole number - centre, creator, annihilator, spin.
def centre() -> Real: ...
assert 0 <= centre() and centre() <= 1

def dim(t: Nat) -> Nat:
    return t // 2 + 1
def odd(t: Nat) -> Nat:
    return t // 2 % 2
def adj(h: Nat, t: Nat) -> Nat:
    return t if h == 0 or odd(t) == 0 else 5 - t
def turn(h: Nat, t: Nat, p: Nat) -> Nat:
    return p if h == 0 else dim(t) - 1 - p
# Twice the change in the spin along z, modulo 32.
def chg(t: Nat, p: Nat) -> Nat:
    return (dim(t) + 31 - 2 * p) % 32
def unit(a: Nat, b: Nat, c: Nat, d: Nat) -> Real:
    return real(1) if a == c and b == d else real(0)
def letter(t: Nat, p: Nat, a: Nat, b: Nat) -> Real:
    return (unit(a, b, b, a) if t == 0 else unit(a, b, 0, 0) - centre() * unit(a, b, b, a) if t == 1
            else unit(a, b, p + 1, 0) if t == 2 else unit(a, b, 0, 2 - p) if t == 3
            else unit(a, b, 1, 2) if p == 0 else unit(a, b, 1, 1) - unit(a, b, 2, 2) if p == 1 else unit(a, b, 2, 1))

# The multiplication table. A "kind" is two types and one of the types in their product.
def nOptions(a: Nat, b: Nat) -> Nat: ...
def kindOf(a: Nat, b: Nat, o: Nat) -> Nat: ...
def kindA(k: Nat) -> Nat: ...
def kindB(k: Nat) -> Nat: ...
def kindT(k: Nat) -> Nat: ...
def plain(k: Nat) -> Nat: ...
def nTerms(k: Nat, r: Nat) -> Nat: ...
def termP(k: Nat, r: Nat, j: Nat) -> Nat: ...
def termQ(k: Nat, r: Nat, j: Nat) -> Nat: ...
def termC(k: Nat, r: Nat, j: Nat) -> Real: ...
def kindPart(k: Nat, p: Nat, q: Nat, a: Nat, b: Nat) -> Real:
    return sum((termC(k, r, j) if termP(k, r, j) == p and termQ(k, r, j) == q else real(0)) * letter(kindT(k), r, a, b)
               for r in range(dim(kindT(k))) for j in range(nTerms(k, r)))
assert all(kindOf(s, t, o) < 32 and kindA(kindOf(s, t, o)) == s and kindB(kindOf(s, t, o)) == t
           for s in range(5) for t in range(5) for o in range(nOptions(s, t)))
assert all(sum(letter(s, p, c, a) * letter(t, q, c, b) for c in range(3)) == sum(kindPart(kindOf(s, t, o), p, q, a, b) for o in range(nOptions(s, t)))
           for s in range(5) for t in range(5) for p in range(dim(s)) for q in range(dim(t)) for a in range(3) for b in range(3))
assert all(kindT(k) < 5 and all((plain(k) != 1 or nTerms(k, r) == 1 and termC(k, r, 0) == 1)
           and all(termP(k, r, j) < dim(kindA(k)) and termQ(k, r, j) < dim(kindB(k))
                   and (chg(kindA(k), termP(k, r, j)) + chg(kindT(k), r)) % 32 == chg(kindB(k), termQ(k, r, j)) for j in range(nTerms(k, r)))
           for r in range(dim(kindT(k)))) for k in range(32))

@table(33, 13)
def pw(b: Nat, i: Nat) -> Nat:
    return b ** i
def dig(x: Nat, b: Nat, i: Nat) -> Nat:
    return x // pw(b, i) % b
# What component p of factor number l adds to the index of a monomial.
def expo(t: Nat, p: Nat, l: Nat) -> Nat:
    return 1024 * (p * pw(3, l)) + chg(t, p)
@table(32, 3, 3, 8)
def stepA(k: Nat, r: Nat, j: Nat, l: Nat) -> Nat:
    return expo(kindA(k), termP(k, r, j), l)
@table(32, 3, 3, 8)
def stepB(k: Nat, r: Nat, j: Nat, l: Nat) -> Nat:
    return expo(kindB(k), termQ(k, r, j), l)

# ---- The point group of the square, and its representations. The site (x, y) has the code 32 x + y.
@table(8, 1024)
def movX(g: Nat, z: Nat) -> Nat:
    return (z // 32 % 32 if g < 4 else z % 32) if g % 2 == 0 else 31 - (z // 32 % 32 if g < 4 else z % 32)
@table(8, 1024)
def movY(g: Nat, z: Nat) -> Nat:
    return (z % 32 if g < 4 else z // 32 % 32) if g // 2 % 2 == 0 else 31 - (z % 32 if g < 4 else z // 32 % 32)
# The translation that takes g z to w.
def offset(g: Nat, z: Nat, w: Nat) -> Nat:
    return (w // 32 % 32 + 32 - movX(g, z)) * 64 + (w % 32 + 32 - movY(g, z))
def times(g: Nat, h: Nat) -> Nat: ...
def inverse(g: Nat) -> Nat: ...
def repDim(r: Nat) -> Nat: ...
def rho(r: Nat, g: Nat, i: Nat, j: Nat) -> Real: ...
assert all(times(g, 0) == g and times(g, h) < 8 and times(inverse(g), times(g, h)) == h
           and all(sum(rho(r, g, i, j) * rho(r, times(g, h), i, l) for i in range(repDim(r))) == rho(r, h, j, l)
                   for r in range(5) for j in range(repDim(r)) for l in range(repDim(r))) for g in range(8) for h in range(8))

# ---- The basis. An orbit is a product of one-site operators, with its eight images. Each spin multiplet in it is a row.
def nSec() -> Nat: ...
def nOrb() -> Nat: ...
def nRow() -> Nat: ...
def secOf(a: Nat) -> Nat: ...
def shift(s: Nat, g: Nat) -> Nat: ...
def rank(s: Nat, r: Nat) -> Nat: ...
def degree(a: Nat) -> Nat: ...
def legType(a: Nat, i: Nat) -> Nat: ...
def legSite(a: Nat, i: Nat) -> Nat: ...
def row(a: Nat) -> Nat: ...
def mult(a: Nat) -> Nat: ...
def form(a: Nat) -> Nat: ...
def live(s: Nat, m: Nat) -> Nat: ...
def coef(s: Nat, m: Nat, a: Nat) -> Real: ...
@table(nOrb(), 8, 8)
def site(a: Nat, g: Nat, i: Nat) -> Nat:  # hint
    return (movX(g, legSite(a, i)) + shift(secOf(a), g) // 64 - 32) * 32 + (movY(g, legSite(a, i)) + shift(secOf(a), g) % 64 - 32)
assert all(secOf(a) < nSec() and all(offset(g, site(a, h, i), site(a, times(g, h), i)) == shift(secOf(a), g)
           for g in range(8) for h in range(8) for i in range(degree(a))) for a in range(nOrb()))

# ---- Hint: unpacks the coefficients of the operators that are squared. Coefficient (u, c, k) is scale(u) (factor(u, c, k) - 2^30).
def nStored() -> Nat: ...
def maxRank() -> Nat: ...
def storedStart(w: Nat) -> Nat: ...
def storedBlock(w: Nat) -> Nat: ...
def storedBits(w: Nat) -> Nat: ...
def columnBits(b: Nat, k: Nat) -> Nat: ...
def columnStep(b: Nat, k: Nat) -> Nat: ...
def columnGroup(b: Nat, k: Nat) -> Nat: ...
def groupFirst(b: Nat, g: Nat) -> Nat: ...
def lowBits(i: Nat) -> Nat: ...
def midBits(x: Nat) -> Nat: ...
def topBits(x: Nat) -> Nat: ...
def mixFirst(u: Nat, c: Nat) -> Nat: ...
def mixCount(u: Nat, c: Nat) -> Nat: ...
def mix(u: Nat, c: Nat, l: Nat) -> Nat: ...
def scale(u: Nat) -> Real: ...
nNumbers = storedStart(5 * nStored())
def findStored(n: Nat, x: Nat, lo: Nat, hi: Nat) -> Nat:
    return lo if n == 0 else lo if hi <= lo + 1 else findStored(n - 1, x, (lo + hi) // 2, hi) if storedStart((lo + hi) // 2) <= x else findStored(n - 1, x, lo, (lo + hi) // 2)
@table(nNumbers)
def width(x: Nat) -> Nat:
    w = findStored(40, x, 0, 5 * nStored())
    return 1 + (storedBits(w // 5) + columnBits(storedBlock(w // 5), groupFirst(storedBlock(w // 5), w % 5) + x - storedStart(w)) - 128) // 4
@table(nNumbers + 1)
def bitStart(i: Nat) -> Nat:
    return 0 if i == 0 else bitStart(i - 1) + width(i - 1)
@table(64)
def two(i: Nat) -> Nat:
    return 2 ** i
# Twice the size of a stored number, plus its sign.
def stored(w: Nat, k: Nat) -> Nat:
    g = columnGroup(storedBlock(w), k)
    place = storedStart(5 * w + g) + k - groupFirst(storedBlock(w), g)
    x = min(place, nNumbers - 1)
    low = (lowBits(bitStart(x) // 32) + 4294967296 * lowBits(bitStart(x) // 32 + 1)) // two(bitStart(x) % 32) % two(width(x))
    v = (midBits(x) + 256 * topBits(x)) * two(width(x)) + low
    return (v - v % 2 + 1) * columnStep(storedBlock(w), k) // 65536 * 2 + v % 2 if place < storedStart(5 * w + g + 1) else 0
def signed(a: Nat, b: Nat) -> Nat:
    size = (a // 2) * (b // 2) // 65536
    return two(50) + size if (a + b) % 2 == 0 else two(50) - size
@table(nRow(), 6, maxRank())
def factor(u: Nat, c: Nat, k: Nat) -> Nat:
    return (two(46) + two(15) + sum(signed(mix(u, c, l), stored(mixFirst(u, c) + l, k)) for l in range(mixCount(u, c))) - mixCount(u, c) * two(50)) // 65536

# ---- Blocks, which are pairs b <= a of orbits in one sector, and the entries of the Gram matrix in them.
def secFirst(s: Nat) -> Nat: ...
def partners(a: Nat) -> Nat:  # hints
    return a + 1 - secFirst(secOf(a))
@table(nOrb() + 1)
def blkStart(i: Nat) -> Nat:
    return 0 if i == 0 else blkStart(i - 1) + partners(i - 1)
def findOrbit(n: Nat, x: Nat, lo: Nat, hi: Nat) -> Nat:
    return lo if n == 0 else lo if hi <= lo + 1 else findOrbit(n - 1, x, (lo + hi) // 2, hi) if blkStart((lo + hi) // 2) <= x else findOrbit(n - 1, x, lo, (lo + hi) // 2)
nBlk = blkStart(nOrb())
@table(nBlk)
def blkA(q: Nat) -> Nat:
    return findOrbit(40, q, 0, nOrb())
@table(nBlk)
def blkB(q: Nat) -> Nat:
    return q - blkStart(blkA(q)) + secFirst(secOf(blkA(q)))
def blkIndex(a: Nat, b: Nat) -> Nat:
    return blkStart(a) + b - secFirst(secOf(a))
def blkSize(q: Nat) -> Nat:
    return mult(blkA(q)) * mult(blkB(q))
@table(nBlk + 1)
def blkOff(i: Nat) -> Nat:
    return 0 if i == 0 else blkOff(i - 1) + blkSize(i - 1)
def findBlock(n: Nat, x: Nat, lo: Nat, hi: Nat) -> Nat:
    return lo if n == 0 else lo if hi <= lo + 1 else findBlock(n - 1, x, (lo + hi) // 2, hi) if blkOff((lo + hi) // 2) <= x else findBlock(n - 1, x, lo, (lo + hi) // 2)
nEnt = blkOff(nBlk)
@table(nEnt)
def entBlk(e: Nat) -> Nat:
    return findBlock(40, e, 0, nBlk)
def entry(q: Nat, i: Nat, j: Nat) -> Nat:
    return blkOff(q) + i * mult(blkB(q)) + j
def entU(e: Nat) -> Nat:
    return row(blkA(entBlk(e))) + (e - blkOff(entBlk(e))) // mult(blkB(entBlk(e)))
def entV(e: Nat) -> Nat:
    return row(blkB(entBlk(e))) + (e - blkOff(entBlk(e))) % mult(blkB(entBlk(e)))
def entS(e: Nat) -> Nat:
    return secOf(blkA(entBlk(e)))
def entW(e: Nat) -> Nat:
    return 1 if blkA(entBlk(e)) == blkB(entBlk(e)) else 2
assert nBlk == sum(1 if b <= a and secOf(a) == secOf(b) else 0 for a in range(nOrb()) for b in range(nOrb()))
assert all(blkA(q) < nOrb() and blkB(q) <= blkA(q) and secOf(blkA(q)) == secOf(blkB(q)) and blkIndex(blkA(q), blkB(q)) == q
           and all(entU(entry(q, i, j)) == row(blkA(q)) + i and entV(entry(q, i, j)) == row(blkB(q)) + j and entS(entry(q, i, j)) == secOf(blkA(q))
                   and entW(entry(q, i, j)) == (1 if blkA(q) == blkB(q) else 2) for i in range(mult(blkA(q))) for j in range(mult(blkB(q))))
           for q in range(nBlk))

def gap2(a: Nat, b: Nat) -> Nat:
    return (max(a, b) - min(a, b)) * (max(a, b) - min(a, b))
@table(nSec(), nRow(), 5, 2)
def length2(s: Nat, u: Nat, r: Nat, j: Nat) -> Nat:
    return sum(gap2(factor(u, r + j, k), 1073741824) for k in range(rank(s, r)))
def apart(u: Nat, c: Nat, v: Nat, d: Nat, n: Nat) -> Nat:
    return sum(gap2(factor(u, c, k), factor(v, d, k)) for k in range(n))
@table(nEnt, 5, 2, 2)
def distance2(e: Nat, r: Nat, j: Nat, l: Nat) -> Nat:
    return apart(entU(e), r + j, entV(e), r + l, rank(entS(e), r)) if j < repDim(r) and l < repDim(r) else 0
@table(8, nEnt)
def gram(g: Nat, e: Nat) -> Real:
    return entW(e) * (scale(entU(e)) * scale(entV(e)) * sum(
        rho(r, g, j, l) * (real(length2(entS(e), entU(e), r, j) + length2(entS(e), entV(e), r, l)) - distance2(e, r, j, l))
        for r in range(5) for j in range(repDim(r)) for l in range(repDim(r))))

# ---- Pair p = 8 q + g is the product of block q's first orbit, transposed (side 0), and image g of its second (side 1).
# Its slots are the sites that either side uses.
def orb(p: Nat, s: Nat) -> Nat:
    return blkA(p // 8) if s == 0 else blkB(p // 8)
@table(8 * nBlk)
def packedSlots(p: Nat) -> Nat:  # hints
    a = orb(p, 0)
    b = orb(p, 1)
    @table(degree(b))
    def mate(j: Nat) -> Nat:
        return sum(i + 1 if site(a, 0, i) == site(b, p % 8, j) else 0 for i in range(degree(a)))
    def used(j: Nat) -> Nat:
        return degree(a) + sum(1 - mate(i) for i in range(j))
    return used(degree(b)) + sum(pw(16, j + 1) * (used(j) if mate(j) == 0 else mate(j) - 1) for j in range(degree(b)))
def slots(p: Nat) -> Nat:
    return packedSlots(p) % 16
def slot(p: Nat, s: Nat, i: Nat) -> Nat:
    return i if s == 0 else dig(packedSlots(p), 16, i + 1)
@table(8 * nBlk)
def packedLegs(p: Nat) -> Nat:
    return sum((7 - j) * pw(8, slot(p, 1, j)) for j in range(degree(orb(p, 1))))
def leg(p: Nat, s: Nat, f: Nat) -> Nat:
    return min(f, 7) if s == 0 else 7 - dig(packedLegs(p), 8, f)
def fsite(p: Nat, f: Nat) -> Nat:
    return site(orb(p, 0), 0, f) if f < degree(orb(p, 0)) else site(orb(p, 1), p % 8, leg(p, 1, f))

def ftype(p: Nat, s: Nat, f: Nat) -> Nat:
    return legType(orb(p, s), leg(p, s, f))
assert all(all(fsite(p, f) < 1024 and all(fsite(p, e) != fsite(p, f) for e in range(f)) for f in range(slots(p)))
           and all(all(slot(p, s, i) < slots(p) and leg(p, s, slot(p, s, i)) == i and fsite(p, slot(p, s, i)) == site(orb(p, s), s * (p % 8), i)
                       for i in range(degree(orb(p, s))))
                   and all(ftype(p, s, f) < 5 and (ftype(p, s, f) == 0 or leg(p, s, f) < degree(orb(p, s)) and slot(p, s, leg(p, s, f)) == f)
                           for f in range(slots(p))) for s in range(2)) for p in range(8 * nBlk))
# A record (p, o) chooses one type from the product on each slot.
def options(p: Nat, n: Nat) -> Nat:
    return prod(nOptions(ftype(p, 0, f), ftype(p, 1, f)) for f in range(n))
def fkind(p: Nat, o: Nat, f: Nat) -> Nat:
    return kindOf(ftype(p, 0, f), ftype(p, 1, f), 0 if o == 0 else o // options(p, f) % nOptions(ftype(p, 0, f), ftype(p, 1, f)))
def sideSign(p: Nat, s: Nat) -> Nat:
    return sum(0 if odd(ftype(p, s, slot(p, s, i))) == 0 else sum(
        odd(ftype(p, s, slot(p, s, j))) * ((1 if slot(p, s, j) < slot(p, s, i) else 0) + 0) for j in range(i)) for i in range(degree(orb(p, s))))
def mergeSign(p: Nat, n: Nat) -> Nat:
    return sum((odd(ftype(p, 0, f)) + odd(ftype(p, 1, f))) * sum(odd(ftype(p, 0, e)) for e in range(f)) for f in range(n))
@table(8 * nBlk)
def pairSign(p: Nat) -> Nat:
    return sideSign(p, 0) + sideSign(p, 1) + mergeSign(p, slots(p))
@table(8 * nBlk)
def records(p: Nat) -> Nat:
    return options(p, slots(p))

# ---- Hint: sorts the records into classes, by a hash of their shape up to lattice symmetries and transposition.
# An item is a record with one of the symmetries that take it to its class's standard position.
def hashOf(t: Nat, z: Nat) -> Nat: ...
@table(8*nBlk + 1)
def recStart(i: Nat) -> Nat:
    return 0 if i == 0 else recStart(i - 1) + records(i - 1)
def findPair(n: Nat, x: Nat, lo: Nat, hi: Nat) -> Nat:
    return lo if n == 0 else lo if hi <= lo + 1 else findPair(n - 1, x, (lo + hi) // 2, hi) if recStart((lo + hi) // 2) <= x else findPair(n - 1, x, lo, (lo + hi) // 2)
nRec = recStart(8 * nBlk)
@table(nRec)
def recPair(x: Nat) -> Nat:
    return findPair(40, x, 0, 8 * nBlk)
@table(nRec)
def recKinds(x: Nat) -> Nat:
    return sum(pw(32, f) * fkind(recPair(x), x - recStart(recPair(x)), f) for f in range(slots(recPair(x))))
# Question 0 asks which symmetries give the least hash. For symmetry m, 1 asks for the hash, 2 the translation, and 3 the order of the slots.
def examine(x: Nat, question: Nat, m: Nat) -> Nat:
    n = slots(recPair(x))
    @table(n)
    def what(f: Nat) -> Nat:
        return kindT(dig(recKinds(x), 32, f)) * 1024 + fsite(recPair(x), f)
    total = sum(0 if what(f) < 1024 else 1048576 + what(f) // 32 % 32 * 1024 + what(f) % 32 for f in range(n))
    def mean(s: Nat, back: Nat) -> Nat:
        return (s % 1024 if back == 0 else 31 * (total // 1048576) - s % 1024) // (total // 1048576)
    def middle(g: Nat) -> Nat:
        return mean(total // 1024 if g < 4 else total, g % 2) * 32 + mean(total if g < 4 else total // 1024, g // 2 % 2)
    def moved(g: Nat, f: Nat) -> Nat:
        return movX(g % 8, what(f) % 1024) * 32 + movY(g % 8, what(f) % 1024)
    def hashed(g: Nat) -> Nat:
        c = middle(g % 8)
        return sum(0 if what(f) < 1024 else hashOf(adj(g // 8, what(f) // 1024) - 1, moved(g, f) + 495 - c) for f in range(n)) % 1152921504606846976
    def best() -> Nat:
        @table(16)
        def h(g: Nat) -> Nat:
            return hashed(g)
        def four(g: Nat) -> Nat:
            return min(min(h(g), h(g + 1)), min(h(g + 2), h(g + 3)))
        least = min(min(four(0), four(4)), min(four(8), four(12)))
        return sum(two(g) if h(g) == least else 0 for g in range(16))
    def ordered() -> Nat:
        @table(n)
        def label(f: Nat) -> Nat:
            return (4 - adj(m // 8, what(f) // 1024)) * 1024 + moved(m, f)
        return sum(f * pw(16, sum(1 if label(e) < label(f) else 0 for e in range(n))) for f in range(n))
    return best() if question == 0 else hashed(m) if question == 1 else (47 - middle(m % 8) // 32) * 64 + (47 - middle(m % 8) % 32) if question == 2 else ordered()
@table(65536, 17)
def ones(x: Nat, n: Nat) -> Nat:
    return sum(x // two(g) % 2 for g in range(n))
@table(65536, 16)
def nthOne(x: Nat, m: Nat) -> Nat:
    return sum(1 if ones(x, g + 1) <= m else 0 for g in range(16))
@table(nRec)
def recBest(x: Nat) -> Nat:
    return examine(x, 0, 0)
@table(nRec)
def key(x: Nat) -> Nat:
    return examine(x, 1, nthOne(recBest(x), 0))
def order0(i: Nat) -> Nat:
    return i
def cut0(n: Nat, b: Nat, d: Nat, lo: Nat, hi: Nat) -> Nat:
    mid = (lo + hi) // 2
    return lo if n == 0 else lo if hi <= lo else cut0(n - 1, b, d, mid + 1, hi) if key(order0(b + mid)) <= key(order0(b + 0 + d - mid)) else cut0(n - 1, b, d, lo, mid)
@table(nRec)
def order1(i: Nat) -> Nat:
    d = i % 2
    b = i - d
    left = min(1, nRec - b)
    right = min(1, nRec - b - 1)
    c = cut0(40, b, d, d - right, min(d, left))
    return order0(b + c if right <= d - c or c < left and key(order0(b + c)) <= key(order0(b + 1 + d - c)) else b + 1 + d - c)
# Left out here: 275 repetitive lines, which define cut1, order2, cut2, order3, cut3, order4, cut4, order5, cut5, order6, cut6, order7 and more.

def findRecord(n: Nat, x: Nat, lo: Nat, hi: Nat) -> Nat:
    mid = (lo + hi) // 2
    return lo if n == 0 else lo if hi <= lo + 1 else findRecord(n - 1, x, mid, hi) if key(inOrder(mid)) < key(x) or key(inOrder(mid)) == key(x) and inOrder(mid) <= x else findRecord(n - 1, x, lo, mid)
@table(nRec)
def position(x: Nat) -> Nat:
    return findRecord(40, x, 0, nRec)
@table(nRec)
def isLast(i: Nat) -> Nat:
    return 1 if i + 1 == nRec or key(inOrder(i)) != key(inOrder(i + 1)) else 0
@table(nRec + 1)
def clsAt(i: Nat) -> Nat:
    return 0 if i == 0 else clsAt(i - 1) + isLast(i - 1)
def findLast(n: Nat, x: Nat, lo: Nat, hi: Nat) -> Nat:
    return lo if n == 0 else lo if hi <= lo + 1 else findLast(n - 1, x, (lo + hi) // 2, hi) if clsAt((lo + hi) // 2) <= x else findLast(n - 1, x, lo, (lo + hi) // 2)
nCls = clsAt(nRec)
@table(nCls + 1)
def clsStart(c: Nat) -> Nat:
    return 0 if c == 0 else findLast(40, c - 1, 0, nRec) + 1
def members(c: Nat) -> Nat:
    return clsStart(c + 1) - clsStart(c)
def classOf(p: Nat, o: Nat) -> Nat:
    return clsAt(position(recStart(p) + o))
def placeOf(p: Nat, o: Nat) -> Nat:
    return position(recStart(p) + o) - clsStart(classOf(p, o))
@table(nCls)
def ties(c: Nat) -> Nat:
    return ones(recBest(inOrder(clsStart(c))), 16)
def clsItems(c: Nat) -> Nat:
    return members(c) * ties(c)
@table(nCls + 1)
def first(i: Nat) -> Nat:
    return 0 if i == 0 else first(i - 1) + clsItems(i - 1)
def findClass(n: Nat, x: Nat, lo: Nat, hi: Nat) -> Nat:
    return lo if n == 0 else lo if hi <= lo + 1 else findClass(n - 1, x, (lo + hi) // 2, hi) if first((lo + hi) // 2) <= x else findClass(n - 1, x, lo, (lo + hi) // 2)
nItem = first(nCls)
@table(nItem)
def itemCode(i: Nat) -> Nat:
    c = findClass(40, i, 0, nCls)
    x = inOrder(clsStart(c) + (i - first(c)) // ties(c))
    return 16 * x + nthOne(recBest(x), (i - first(c)) % ties(c))
@table(nItem)
def itemP(i: Nat) -> Nat:
    return recPair(itemCode(i) // 16)
def itemO(i: Nat) -> Nat:
    return itemCode(i) // 16 - recStart(itemP(i))
def itemG(i: Nat) -> Nat:
    return itemCode(i) % 8
def itemH(i: Nat) -> Nat:
    return itemCode(i) // 8 % 2
@table(nItem)
def itemD(i: Nat) -> Nat:
    return examine(itemCode(i) // 16, 2, itemCode(i) % 16)
@table(nItem)
def itemSlots(i: Nat) -> Nat:
    return examine(itemCode(i) // 16, 3, itemCode(i) % 16)
def itemSlot(i: Nat, x: Nat) -> Nat:
    return dig(itemSlots(i), 16, x)
@table(nItem)
def itemK(i: Nat) -> Nat:
    return sum(pw(32, x) * dig(recKinds(itemCode(i) // 16), 32, itemSlot(i, x)) for x in range(slots(itemP(i))))
@table(nItem, 2)
def itemL(i: Nat, s: Nat) -> Nat:
    return sum(pw(8, x) * leg(itemP(i), s, itemSlot(i, x)) for x in range(slots(itemP(i))))
def nShape() -> Nat: ...
def maxSize() -> Nat: ...
def shapeTypes(s: Nat) -> Nat: ...
def shapeDegree(s: Nat) -> Nat: ...
def shapePlace(s: Nat, t: Nat) -> Nat: ...
def findShape(n: Nat, x: Nat, lo: Nat, hi: Nat) -> Nat:
    return lo if n == 0 else lo if hi <= lo + 1 else findShape(n - 1, x, (lo + hi) // 2, hi) if shapeTypes((lo + hi) // 2) <= x else findShape(n - 1, x, lo, (lo + hi) // 2)
@table(nCls)
def shape(c: Nat) -> Nat:
    return findShape(40, sum(pw(8, x) * adj(itemH(first(c)), kindT(dig(itemK(first(c)), 32, x))) for x in range(slots(itemP(first(c))))), 0, nShape())
@table(nCls, 12)
def clsSite(c: Nat, x: Nat) -> Nat:
    i = first(c)
    z = fsite(itemP(i), itemSlot(i, x))
    return (movX(itemG(i), z) + itemD(i) // 64 - 32) * 32 + (movY(itemG(i), z) + itemD(i) % 64 - 32)

# ---- The classes list every record once, and each item's symmetry does what it should.
assert sum(members(c) for c in range(nCls)) == sum(records(p) for p in range(8 * nBlk))
assert all(itemP(first(c) + ties(c) * j) < 8 * nBlk and itemO(first(c) + ties(c) * j) < records(itemP(first(c) + ties(c) * j))
           and classOf(itemP(first(c) + ties(c) * j), itemO(first(c) + ties(c) * j)) == c
           and placeOf(itemP(first(c) + ties(c) * j), itemO(first(c) + ties(c) * j)) == j
           and all(itemP(first(c) + (ties(c) * j + m)) == itemP(first(c) + ties(c) * j)
                   and itemO(first(c) + (ties(c) * j + m)) == itemO(first(c) + ties(c) * j) for m in range(ties(c)))
           for c in range(nCls) for j in range(members(c)))
assert all(0 < ties(c) and shapeTypes(shape(c)) < pw(8, shapeDegree(shape(c)))
           and all(dig(shapeTypes(shape(c)), 8, x) < 5 and clsSite(c, x) < 1024 and all(clsSite(c, y) != clsSite(c, x) for y in range(x))
                   for x in range(shapeDegree(shape(c)))) for c in range(nCls))
def slotFits(c: Nat, i: Nat, x: Nat, f: Nat, k: Nat) -> Nat:
    return 1 if (f < slots(itemP(i)) and all(itemSlot(i, y) != f for y in range(x)) and dig(itemK(i), 32, x) == k
                 and dig(itemL(i, 0), 8, x) == leg(itemP(i), 0, f) and dig(itemL(i, 1), 8, x) == leg(itemP(i), 1, f)
                 and dig(shapeTypes(shape(c)), 8, x) == adj(itemH(i), kindT(k))
                 and (kindT(k) == 0 or offset(itemG(i), fsite(itemP(i), f), clsSite(c, x)) == itemD(i))) else 0
def itemFits(c: Nat, i: Nat) -> Nat:
    return 1 if (itemG(i) < 8 and itemH(i) < 2 and shapeTypes(shape(c)) < pw(8, slots(itemP(i)))
                 and all(slotFits(c, i, x, itemSlot(i, x), fkind(itemP(i), itemO(i), itemSlot(i, x))) == 1 for x in range(slots(itemP(i))))) else 0
assert all(itemFits(c, first(c) + j) == 1 for c in range(nCls) for j in range(ties(c) * members(c)))
@table(nItem)
def itemSign(i: Nat) -> Nat:
    return pairSign(itemP(i)) + sum(0 if odd(kindT(dig(itemK(i), 32, x))) == 0 else sum(
        odd(kindT(dig(itemK(i), 32, y))) * ((1 if itemSlot(i, y) < itemSlot(i, x) else 0) + itemH(i)) for y in range(x)) for x in range(slots(itemP(i))))

# ---- The coefficient of monomial t of a class in one item.
def contracted(q: Nat, g: Nat, m: Nat, n: Nat) -> Real:
    return sum(coef(form(blkA(q)), m, i) * sum(coef(form(blkB(q)), n, j) * gram(g, entry(q, i, j)) for j in range(mult(blkB(q)))) for i in range(mult(blkA(q))))
def leaf(p: Nat, m: Nat, n: Nat) -> Real:
    return (contracted(p // 8, p % 8, m // 1024, n // 1024)
            if m % 32 == n % 32 and live(form(blkA(p // 8)), m // 1024) == 1 and live(form(blkB(p // 8)), n // 1024) == 1 else real(0))
def value(d: Nat, p: Nat, h: Nat, ks: Nat, la: Nat, lb: Nat, t: Nat, m: Nat, n: Nat) -> Real:
    k = ks % 32
    r = turn(h, kindT(k), t % dim(kindT(k)))
    u = t // dim(kindT(k))
    return (leaf(p, m, n) if d == 0
            else value(d - 1, p, h, ks // 32, la // 8, lb // 8, u, m + stepA(k, r, 0, la % 8), n + stepB(k, r, 0, lb % 8)) if plain(k) == 1
            else sum(termC(k, r, j) * value(d - 1, p, h, ks // 32, la // 8, lb // 8, u, m + stepA(k, r, j, la % 8), n + stepB(k, r, j, lb % 8))
                     for j in range(nTerms(k, r))))
def unsigned(i: Nat, t: Nat) -> Real:
    return value(slots(itemP(i)), itemP(i), itemH(i), itemK(i), itemL(i, 0), itemL(i, 1), t, 0, 0)
def itemValue(i: Nat, t: Nat) -> Real:
    return unsigned(i, t) if itemSign(i) % 2 == 0 else -unsigned(i, t)

def monomials(ts: Nat) -> Nat:
    return 1 if ts == 0 else dim(ts % 8) * monomials(ts // 8)
def charge(ts: Nat, t: Nat) -> Nat:
    return 0 if ts == 0 else chg(ts % 8, t % dim(ts % 8)) + charge(ts // 8, t // dim(ts % 8))
def weight(ts: Nat, t: Nat) -> Nat:
    return 1 if ts == 0 else (2 if ts % 8 == 4 and t % dim(ts % 8) == 1 else 1) * weight(ts // 8, t // dim(ts % 8))
@table(nShape(), maxSize())
def neutralWeight(s: Nat, t: Nat) -> Nat:
    return weight(shapeTypes(s), t) if charge(shapeTypes(s), t) % 32 == 0 else 0

# ---- What should be left: a constant, a chemical potential, and the three kinds of bond term.
def constant() -> Real: ...
def potential() -> Real: ...
def goalTypes(k: Nat) -> Nat:
    return 0 if k == 0 else 1 if k == 1 else 9 if k == 2 else 19 if k == 3 else 36
def goal(k: Nat, t: Nat) -> Real:
    return (constant() if k == 0 else potential() if k == 1 else -coupling / 2 if k == 2
            else (real(4) if t == 1 or t == 2 else real(0)) if k == 3 else coupling if t == 2 or t == 6 else coupling / 2 if t == 4 else real(0))
@table(5)
def special(k: Nat) -> Nat:  # hint
    return sum(c if shapeTypes(shape(c)) == goalTypes(k) and key(inOrder(clsStart(c))) < two(20) else 0 for c in range(7))
assert 7 <= nCls and all(special(k) < 7 and shapeTypes(shape(special(k))) == goalTypes(k)
                         and all(clsSite(special(k), x) == 495 + x for x in range(min(k, 2))) for k in range(5))
def gathered(c: Nat, t: Nat) -> Real:
    return sum(itemValue(first(c) + j, t) for j in range(ties(c) * members(c)))
def excess(c: Nat, t: Nat) -> Real:
    return gathered(c, t) - ties(c) * sum(goal(k, t) if special(k) == c else real(0) for k in range(5)) if c < 7 else gathered(c, t)
def square(x: Real) -> Real:
    return x * x
# The monomials that conserve spin, listed. (A hint, with its check.)
@table(nShape() * maxSize() + 1)
def isNeutral(x: Nat) -> Nat:
    return min(1, neutralWeight(x // maxSize() % nShape(), x % maxSize()))
@table(nShape()*maxSize() + 1)
def neutralsBefore(i: Nat) -> Nat:
    return 0 if i == 0 else neutralsBefore(i - 1) + isNeutral(i - 1)
def findNeutral(n: Nat, x: Nat, lo: Nat, hi: Nat) -> Nat:
    return lo if n == 0 else lo if hi <= lo + 1 else findNeutral(n - 1, x, (lo + hi) // 2, hi) if neutralsBefore((lo + hi) // 2) <= x else findNeutral(n - 1, x, lo, (lo + hi) // 2)
def neutralIndex(s: Nat, t: Nat) -> Nat:
    return neutralsBefore(s * maxSize() + t) - neutralsBefore(s * maxSize())
@table(nShape())
def neutrals(s: Nat) -> Nat:
    return sum(1 if neutralWeight(s, t) != 0 else 0 for t in range(monomials(shapeTypes(s))))
@table(nShape(), maxSize())
def neutral(s: Nat, j: Nat) -> Nat:
    return findNeutral(40, neutralsBefore(s * maxSize()) + j, s * maxSize(), (s + 1) * maxSize()) - s * maxSize() if j < neutrals(s) else 0
assert all(shape(c) < nShape() for c in range(nCls))
assert all(neutral(s, j) < monomials(shapeTypes(s)) and neutralWeight(s, neutral(s, j)) != 0 and neutralIndex(s, neutral(s, j)) == j
           for s in range(nShape()) for j in range(neutrals(s)))

# A term that needs a hole has a mean no larger than its norm times the density of holes.
holes = 1 - density + 0.0000000001
@table(nCls)
def cost(c: Nat) -> Real:
    return ((holes if (dig(shapeTypes(shape(c)), 8, shapePlace(shape(c), 2)) == 2 or dig(shapeTypes(shape(c)), 8, shapePlace(shape(c), 2)) == 1 and centre() == 0)
             and (dig(shapeTypes(shape(c)), 8, shapePlace(shape(c), 3)) == 3 or dig(shapeTypes(shape(c)), 8, shapePlace(shape(c), 3)) == 1 and centre() == 0) else real(1))
            * sqrt(sum(neutralWeight(shape(c), neutral(shape(c), j)) * square(excess(c, neutral(shape(c), j))) for j in range(neutrals(shape(c))))) / ties(c))
assert claimed < show(-constant() - coupling / 2 * square(1 - centre()) + (coupling * (1 - centre()) - potential()) * (1 - centre() - density)
                      - show(sum(cost(c) for c in range(nCls))))
```

The certificate's arrays, by value or by size: nOptions = [[1, 1, 1, 1, 1], [1, 2, 1, 1, 1], [1, 1, 2, 0, 1], [1, 1, 0, 3, 0], [1, 1, 1, 0, 3]]; kindOf: 5 × 5 × 3; kindA = [0, 0, 0, 0, 0, 1, 1, 1, 1, 1, 1, 2, 2, 2, 2, 2, 3, 3, 3, 3, 3, 4, 4, 4, 4, 4, 4, 0, 0, 0, 0, 0]; kindB = [0, 1, 2, 3, 4, 0, 1, 1, 2, 3, 4, 0, 1, 2, 2, 4, 0, 1, 3, 3, 3, 0, 1, 2, 4, 4, 4, 0, 0, 0, 0, 0]; kindT = [0, 1, 2, 3, 4, 1, 0, 1, 2, 3, 4, 3, 3, 0, 1, 3, 2, 2, 0, 1, 4, 4, 4, 2, 0, 1, 4, 0, 0, 0, 0, 0]; plain = [1, 1, 1, 1, 1, 1, 0, 0, 0, 0, 0, 1, 0, 0, 0, 0, 1, 0, 0, 0, 0, 1, 0, 0, 0, 0, 0, 0, 0, 0, 0, 0]; nTerms: 32 × 3; termP: 32 × 3 × 3; termQ: 32 × 3 × 3; termC: 32 × 3 × 3; times: 8 × 8; inverse = [0, 1, 2, 3, 4, 6, 5, 7]; repDim = [1, 1, 1, 1, 2]; rho: 5 × 8 × 2 × 2; hashOf: 4 × 1024; nShape = 233; maxSize = 59049; shapeTypes: 233; shapeDegree: 233; shapePlace: 233 × 5; centre = 0.125; constant = 0.5423602617811412; potential = 2.0354188214287254; coef: 23 × 729 × 6; live: 23 × 729; nSec = 5; nOrb = 2975; nRow = 4088; secOf: 2975; secFirst = [0, 2, 2113, 2115, 2314]; row: 2975; mult: 2975; shift: 5 × 8; rank = [[0, 0, 0, 0, 0], [696, 619, 668, 593, 1283], [0, 0, 0, 0, 0], [22, 13, 15, 11, 31], [363, 316, 352, 305, 668]]; maxRank = 1283; degree: 2975; legType: 2975 × 8; legSite: 2975 × 8; form: 2975; scale: 4088; nStored = 22104; storedStart: 110521; storedBlock: 22104; storedBits: 22104; columnGroup: 15 × 1283; groupFirst: 15 × 5; columnBits: 15 × 1283; columnStep: 15 × 1283; mixFirst: 4088 × 6; mixCount: 4088 × 6; mix: 4088 × 6 × 4; lowBits: 3027692; midBits: 14885870; topBits: 14885870.

The calls to `show` printed:

```text
[0.0005366322079738028902667588 +/- 2.79e-14]
[-0.6960218939891149647950473 +/- 2.79e-14]
```

## Proof

Comments that start with `-->` or `/->` are Lean's own output: what is new in the first goal and its hypotheses before the next tactic, apart from very long entries. In them, … is a subterm that hasn't changed since that goal or hypothesis was last shown.

```lean
/-! ## Projected fermions on a 32 × 32 patch, in a state with all the lattice symmetries -/
namespace TJ
open Finset Numerics
noncomputable section

variable {R : Type} [Ring R] [StarRing R] [Algebra ℝ R] [StarModule ℝ R]

def holeOp (a : Fin 2 → R) : R := 1 - star (a 0) * a 0 - star (a 1) * a 1

def bondOp (J : ℝ) (a b : Fin 2 → R) : R :=
  -(∑ σ, (star (b σ) * a σ + star (a σ) * b σ)) -
    J • (1 / 2 : ℝ) • (star (a 0 * b 1 - a 1 * b 0) * (a 0 * b 1 - a 1 * b 0))

structure Setting (R : Type) [Ring R] [StarRing R] [Algebra ℝ R] [StarModule ℝ R] where
  c : ℕ → Fin 2 → R
  ω : R →ₗ[ℝ] ℝ
  cc : ∀ z σ τ, c z σ * c z τ = 0
  ccs : ∀ z σ τ, c z σ * star (c z τ) = if σ = τ then holeOp (c z) else 0
  anti : ∀ z w, z < 1024 → w < 1024 → z ≠ w → ∀ σ τ, c z σ * c w τ = -(c w τ * c z σ)
  antis : ∀ z w, z < 1024 → w < 1024 → z ≠ w → ∀ σ τ, c z σ * star (c w τ) = -(star (c w τ) * c z σ)
  ω_star : ∀ a, ω (star a) = ω a
  ω_pos : ∀ a, 0 ≤ ω (star a * a)
  ω_one : ω 1 = 1
  symm : ∀ g d, ∃ φ : R →⋆ₐ[ℝ] R, (∀ a, ω (φ a) = ω a) ∧
    ∀ z w, offset g z w = d → ∀ σ, φ (c z σ) = c w σ

variable (S : Setting R)

def hole (z : ℕ) : R := holeOp (S.c z)
def K (z a : ℕ) : R := if a = 0 then hole S z else if a = 1 then S.c z 0 else S.c z 1
def E (z a b : ℕ) : R := star (K S z a) * K S z b
def mat (z : ℕ) : (ℕ → ℕ → ℝ) →ₗ[ℝ] R where
  toFun f := ∑ a ∈ range 3, ∑ b ∈ range 3, f a b • E S z a b
  map_add' f g := by simp [add_smul, sum_add_distrib]
  map_smul' r f := by simp [smul_sum, mul_smul]
/-- Component `p` of the operator of type `t` at site `z`. -/
def X (z t p : ℕ) : R := mat S z (letter t p)

lemma mat_apply (z f) : mat S z f = ∑ a ∈ range 3, ∑ b ∈ range 3, f a b • E S z a b := rfl
@[simp] lemma star_hole (z) : star (hole S z) = hole S z := by simp [hole, holeOp]
@[simp] lemma hole_c (z σ) : hole S z * S.c z σ = S.c z σ := by
  simp [hole, holeOp, sub_mul, mul_assoc, S.cc]
lemma c_cs (z σ τ) : S.c z σ * star (S.c z τ) = if σ = τ then hole S z else 0 := S.ccs z σ τ
@[simp] lemma c_hole (z σ) : S.c z σ * hole S z = 0 := by
  rw [hole, holeOp]
  --> ⊢ S.c z σ * (1 - star (S.c z 0) * S.c z 0 - star (S.c z 1) * S.c z 1) = 0
  fin_cases σ <;> simp [mul_sub, ← mul_assoc, c_cs]
@[simp] lemma hole_cs (z σ) : hole S z * star (S.c z σ) = 0 := by
  rw [← star_hole, ← star_mul, c_hole, star_zero]
@[simp] lemma cs_hole (z σ) : star (S.c z σ) * hole S z = star (S.c z σ) := by
  rw [← star_hole, ← star_mul, hole_c]
@[simp] lemma hole_hole (z) : hole S z * hole S z = hole S z := by
  nth_rw 2 [hole]
  --> ⊢ hole S z * holeOp (S.c z) = hole S z
  simp [holeOp, mul_sub, ← mul_assoc]

lemma E_mul (z a d) {b c : ℕ} (hb : b < 3) (hc : c < 3) :
    E S z a b * E S z c d = if b = c then E S z a d else 0 := by
  have h1 : K S z b * star (K S z c) = if b = c then hole S z else 0 := by
    interval_cases b <;> interval_cases c <;> simp [K, c_cs]
  have h2 : hole S z * K S z d = K S z d := by unfold K; /-> ⊢ (hole S z * if d = 0 then hole S z else if d = 1 then S.c z 0 else S.c z 1) = if d = 0 then hole S z else if d = 1 then S.c z 0 else S.c z 1 -/ split_ifs <;> simp
  unfold E
  --> ⊢ star (K S z a) * K S z b * (star (K S z c) * K S z d) = if b = c then star (K S z a) * K S z d else 0
  rw [mul_assoc, ← mul_assoc (K S z b), h1]
  --> ⊢ star (K S z a) * ((if b = c then hole S z else 0) * K S z d) = if b = c then star (K S z a) * K S z d else 0
  split_ifs <;> simp [h2]

lemma E_sum (z) : E S z 0 0 + E S z 1 1 + E S z 2 2 = 1 := by
  simp [E, K]
  --> ⊢ hole S z + star (S.c z 0) * S.c z 0 + star (S.c z 1) * S.c z 1 = 1
  simp only [hole, holeOp]; /-> ⊢ 1 - star (S.c z 0) * S.c z 0 - star (S.c z 1) * S.c z 1 + star (S.c z 0) * S.c z 0 + star (S.c z 1) * S.c z 1 = 1 -/ abel

lemma mat_mul (z f g) :
    star (mat S z f) * mat S z g = mat S z fun a b => ∑ c ∈ range 3, f c a * g c b := by
  have : ∀ a b, star (E S z a b) = E S z b a := by simp [E]
  simp [mat_apply, sum_range_succ, this, mul_add, add_mul, E_mul]
  module

lemma X0 (z p) : X S z 0 p = 1 := by
  simp [X, mat_apply, sum_range_succ, letter, Numerics.unit, E_sum]
lemma X1 (z p) : X S z 1 p = hole S z - centre • 1 := by
  have : hole S z = E S z 0 0 := by simp [E, K]
  rw [← E_sum S z, this]
  --> ⊢ X S z 1 p = E S z 0 0 - centre • (E S z 0 0 + E S z 1 1 + E S z 2 2)
  simp [X, mat_apply, sum_range_succ, letter, Numerics.unit]
  --> ⊢ (1 - centre) • E S z 0 0 + -(centre • E S z 1 1) + -(centre • E S z 2 2) = E S z 0 0 - (centre • E S z 0 0 + centre • E S z 1 1 + centre • E S z 2 2)
  module
lemma X20 (z) : X S z 2 0 = star (S.c z 0) := by simp [X, mat_apply, sum_range_succ, letter, Numerics.unit, E, K]
lemma X21 (z) : X S z 2 1 = star (S.c z 1) := by simp [X, mat_apply, sum_range_succ, letter, Numerics.unit, E, K]
lemma X30 (z) : X S z 3 0 = S.c z 1 := by simp [X, mat_apply, sum_range_succ, letter, Numerics.unit, E, K]
lemma X31 (z) : X S z 3 1 = S.c z 0 := by simp [X, mat_apply, sum_range_succ, letter, Numerics.unit, E, K]
lemma X40 (z) : X S z 4 0 = star (S.c z 0) * S.c z 1 := by
  simp [X, mat_apply, sum_range_succ, letter, Numerics.unit, E, K]
lemma X41 (z) : X S z 4 1 = star (S.c z 0) * S.c z 0 + (-1 : ℝ) • (star (S.c z 1) * S.c z 1) := by
  simp [X, mat_apply, sum_range_succ, letter, Numerics.unit, E, K]
lemma X42 (z) : X S z 4 2 = star (S.c z 1) * S.c z 0 := by
  simp [X, mat_apply, sum_range_succ, letter, Numerics.unit, E, K]

lemma letters {t p : ℕ} (ht : t < 5) (hp : p < dim t) : t = 0 ∨ t = 1 ∨ (t = 2 ∧ p = 0) ∨ (t = 2 ∧ p = 1) ∨
    (t = 3 ∧ p = 0) ∨ (t = 3 ∧ p = 1) ∨ (t = 4 ∧ p = 0) ∨ (t = 4 ∧ p = 1) ∨ (t = 4 ∧ p = 2) := by
  unfold dim at hp; /-> hp : p < t / 2 + 1 -/ omega

lemma star_X (z) {t p : ℕ} (ht : t < 5) (hp : p < dim t) : star (X S z t (turn 1 t p)) = X S z (adj 1 t) p := by
  rcases letters ht hp with rfl | rfl | ⟨rfl, rfl⟩ | ⟨rfl, rfl⟩ | ⟨rfl, rfl⟩ | ⟨rfl, rfl⟩ | ⟨rfl, rfl⟩ | ⟨rfl, rfl⟩ | ⟨rfl, rfl⟩ <;>
    simp [turn, adj, Numerics.odd, dim, X0, X1, X20, X21, X30, X31, X40, X41, X42]

lemma symm_X (g d : ℕ) : ∃ φ : R →⋆ₐ[ℝ] R, (∀ a, S.ω (φ a) = S.ω a) ∧
    ∀ z w, offset g z w = d → ∀ t p, φ (X S z t p) = X S w t p := by
  obtain ⟨φ, h1, h2⟩ := S.symm g d
  --> φ : R →⋆ₐ[ℝ] R;  h1 : ∀ (a : R), S.ω (φ a) = S.ω a
  --> h2 : ∀ (z w : ℕ), offset g z w = d → ∀ (σ : Fin 2), φ (S.c z σ) = S.c w σ
  refine ⟨φ, h1, fun z w h t p => ?_⟩
  --> z w : ℕ;  h : offset g z w = d;  t p : ℕ
  have : ∀ a, φ (K S z a) = K S w a := by
    intro a; unfold K; /-> a : ℕ  ⊢ φ (if a = 0 then hole S z else if a = 1 then S.c z 0 else S.c z 1) = if a = 0 then hole S w else if a = 1 then S.c w 0 else S.c w 1 -/ split_ifs <;> simp [hole, holeOp, map_star, h2 z w h]
  simp [X, mat_apply, E, map_star, this]

/-- `a` is built from fermions on the sites in `P`, and has parity `e`. -/
inductive Loc (P : ℕ → Prop) : ℕ → R → Prop
  | c {z} (σ) : P z → Loc P 1 (S.c z σ)
  | cs {z} (σ) : P z → Loc P 1 (star (S.c z σ))
  | one : Loc P 0 1
  | zero {e} : Loc P e 0
  | add {e a b} : Loc P e a → Loc P e b → Loc P e (a + b)
  | smul {e a} (r : ℝ) : Loc P e a → Loc P e (r • a)
  | mul {e f a b} : Loc P e a → Loc P f b → Loc P (e + f) (a * b)
  | two {a} : Loc P 2 a → Loc P 0 a

variable {S}

lemma Loc.sum {P e} {s : Finset ℕ} {f : ℕ → R} (h : ∀ i ∈ s, Loc S P e (f i)) : Loc S P e (∑ i ∈ s, f i) :=
  sum_induction f _ (fun _ _ => Loc.add) Loc.zero h

lemma Loc.adjoint {P e a} (h : Loc S P e a) : Loc S P e (star a) := by
  induction h with
  --> σ : Fin 2;  h : P z✝  ⊢ Loc S P 1 (star (S.c z✝ σ))
  | c σ h => exact .cs σ h
  --> σ : Fin 2;  h : P z✝  ⊢ Loc S P 1 (star (star (S.c z✝ σ)))
  | cs σ h => simpa using Loc.c σ h
  --> ⊢ Loc S P 0 (star 1)
  | one => simpa using Loc.one
  --> ⊢ Loc S P e✝ (star 0)
  | zero => simpa using Loc.zero
  --> a✝¹ : Loc S P e✝ a✝²;  a✝ : Loc S P e✝ b✝;  a : Loc S P e✝ (star a✝²);  b : Loc S P e✝ (star b✝)
  --> ⊢ Loc S P e✝ (star (a✝² + b✝))
  | add _ _ a b => simpa using a.add b
  --> r : ℝ;  a✝ : Loc S P e✝ a✝¹;  a : Loc S P e✝ (star a✝¹)  ⊢ Loc S P e✝ (star (r • a✝¹))
  | smul r _ a => simpa using a.smul r
  --> a✝¹ : Loc S P e✝ a✝²;  a✝ : Loc S P f✝ b✝;  a : Loc S P e✝ (star a✝²);  b : Loc S P f✝ (star b✝)
  --> ⊢ Loc S P (e✝ + f✝) (star (a✝² * b✝))
  | mul _ _ a b => rw [star_mul, add_comm]; /-> ⊢ Loc S P (f✝ + e✝) (star b✝ * star a✝²) -/ exact b.mul a
  --> a✝ : Loc S P 2 a✝¹;  a : Loc S P 2 (star a✝¹)  ⊢ Loc S P 0 (star a✝¹)
  | two _ a => exact a.two

lemma Loc.pass {P e a} (h : Loc S P e a) (b : R) (s : ℝ) (hs : s ^ 2 = 1)
    (h1 : ∀ z σ, P z → b * S.c z σ = s • (S.c z σ * b))
    (h2 : ∀ z σ, P z → b * star (S.c z σ) = s • (star (S.c z σ) * b)) : b * a = s ^ e • (a * b) := by
  induction h with
  --> σ : Fin 2;  h : P z✝  ⊢ b * S.c z✝ σ = s ^ 1 • (S.c z✝ σ * b)
  | c σ h => simpa using h1 _ σ h
  --> σ : Fin 2;  h : P z✝  ⊢ b * star (S.c z✝ σ) = s ^ 1 • (star (S.c z✝ σ) * b)
  | cs σ h => simpa using h2 _ σ h
  --> ⊢ b * 1 = s ^ 0 • (1 * b)
  | one => simp
  --> ⊢ b * 0 = s ^ e✝ • (0 * b)
  | zero => simp
  --> a✝¹ : Loc S P e✝ a✝²;  a✝ : Loc S P e✝ b✝;  x : b * a✝² = s ^ e✝ • (a✝² * b)
  --> y : b * b✝ = s ^ e✝ • (b✝ * b)  ⊢ b * (a✝² + b✝) = s ^ e✝ • ((a✝² + b✝) * b)
  | add _ _ x y => simp [mul_add, add_mul, x, y]
  --> r : ℝ;  a✝ : Loc S P e✝ a✝¹;  x : b * a✝¹ = s ^ e✝ • (a✝¹ * b)
  --> ⊢ b * r • a✝¹ = s ^ e✝ • (r • a✝¹ * b)
  | smul r _ x => simp [x, smul_comm r]
  --> a✝¹ : Loc S P e✝ a✝²;  a✝ : Loc S P f✝ b✝;  x : b * a✝² = s ^ e✝ • (a✝² * b)
  --> y : b * b✝ = s ^ f✝ • (b✝ * b)  ⊢ b * (a✝² * b✝) = s ^ (e✝ + f✝) • (a✝² * b✝ * b)
  | mul _ _ x y => rw [← mul_assoc, x, smul_mul_assoc, mul_assoc, y, mul_smul_comm, smul_smul, pow_add, mul_assoc]
  --> a✝ : Loc S P 2 a✝¹;  x : b * a✝¹ = s ^ 2 • (a✝¹ * b)  ⊢ b * a✝¹ = s ^ 0 • (a✝¹ * b)
  | two _ x => simpa [hs] using x

lemma sign_sq (n : ℕ) : (-1 : ℝ) ^ n * (-1) ^ n = 1 := by rw [← mul_pow]; simp

def Away (z w : ℕ) : Prop := z < 1024 ∧ w < 1024 ∧ z ≠ w

lemma Loc.comm {z e f a b} (ha : Loc S (· = z) e a) (hb : Loc S (Away z) f b) :
    b * a = (-1 : ℝ) ^ (e * f) • (a * b) := by
  rw [mul_comm e, pow_mul]
  --> ⊢ b * a = ((-1) ^ f) ^ e • (a * b)
  refine ha.pass b _ (by rw [sq, sign_sq]) ?_ ?_ <;> rintro _ σ rfl
  --> σ : Fin 2;  ha : Loc S (fun x => x = z✝) e a;  hb : Loc S (Away z✝) f b
  --> ⊢ b * S.c z✝ σ = (-1) ^ f • (S.c z✝ σ * b)
  · rw [hb.pass (S.c _ σ) (-1) (by simp) (fun w τ h => by simp [S.anti _ w h.1 h.2.1 h.2.2])
      (fun w τ h => by simp [S.antis _ w h.1 h.2.1 h.2.2]), smul_smul, sign_sq, one_smul]
  --> σ : Fin 2;  ha : Loc S (fun x => x = z✝) e a;  hb : Loc S (Away z✝) f b
  --> ⊢ b * star (S.c z✝ σ) = (-1) ^ f • (star (S.c z✝ σ) * b)
  · rw [hb.pass (star (S.c _ σ)) (-1) (by simp) (fun w τ h => by simp [S.antis w _ h.2.1 h.1 h.2.2.symm])
      (fun w τ h => by simpa using congrArg star (S.anti w _ h.2.1 h.1 h.2.2.symm τ σ)), smul_smul, sign_sq, one_smul]

lemma Loc.comm' {z e f a b} (ha : Loc S (· = z) e a) (hb : Loc S (Away z) f b) :
    a * b = (-1 : ℝ) ^ (e * f) • (b * a) := by rw [ha.comm hb, smul_smul, sign_sq, one_smul]

variable (S)

lemma loc_pair {P : ℕ → Prop} {z} (h : P z) (σ τ) : Loc S P 0 (star (S.c z σ) * S.c z τ) :=
  ((Loc.cs σ h).mul (Loc.c τ h)).two

lemma loc_hole {P : ℕ → Prop} {z} (h : P z) : Loc S P 0 (hole S z) := by
  simpa [hole, holeOp, sub_eq_add_neg] using
    (Loc.one.add ((loc_pair S h 0 0).smul (-1))).add ((loc_pair S h 1 1).smul (-1))

lemma loc_X {P : ℕ → Prop} {z t p : ℕ} (h : P z) (ht : t < 5) (hp : p < dim t) :
    Loc S P (Numerics.odd t) (X S z t p) := by
  rcases letters ht hp with rfl | rfl | ⟨rfl, rfl⟩ | ⟨rfl, rfl⟩ | ⟨rfl, rfl⟩ | ⟨rfl, rfl⟩ | ⟨rfl, rfl⟩ | ⟨rfl, rfl⟩ | ⟨rfl, rfl⟩
  --> ht : 0 < 5;  hp : p < dim 0  ⊢ Loc S P (odd 0) (X S z 0 p)
  · rw [X0]; /-> ⊢ Loc S P (odd 0) 1 -/ exact .one
  --> ht : 1 < 5;  hp : p < dim 1  ⊢ Loc S P (odd 1) (X S z 1 p)
  · rw [X1, sub_eq_add_neg, ← neg_smul]; /-> ⊢ Loc S P (odd 1) (hole S z + -centre • 1) -/ exact (loc_hole S h).add (Loc.one.smul _)
  --> ht : 2 < 5;  hp : 0 < dim 2  ⊢ Loc S P (odd 2) (X S z 2 0)
  · rw [X20]; /-> ⊢ Loc S P (odd 2) (star (S.c z 0)) -/ exact .cs _ h
  --> ht : 2 < 5;  hp : 1 < dim 2  ⊢ Loc S P (odd 2) (X S z 2 1)
  · rw [X21]; /-> ⊢ Loc S P (odd 2) (star (S.c z 1)) -/ exact .cs _ h
  --> ht : 3 < 5;  hp : 0 < dim 3  ⊢ Loc S P (odd 3) (X S z 3 0)
  · rw [X30]; /-> ⊢ Loc S P (odd 3) (S.c z 1) -/ exact .c _ h
  --> ht : 3 < 5;  hp : 1 < dim 3  ⊢ Loc S P (odd 3) (X S z 3 1)
  · rw [X31]; /-> ⊢ Loc S P (odd 3) (S.c z 0) -/ exact .c _ h
  --> ht : 4 < 5;  hp : 0 < dim 4  ⊢ Loc S P (odd 4) (X S z 4 0)
  · rw [X40]; /-> ⊢ Loc S P (odd 4) (star (S.c z 0) * S.c z 1) -/ exact loc_pair S h _ _
  --> ht : 4 < 5;  hp : 1 < dim 4  ⊢ Loc S P (odd 4) (X S z 4 1)
  · rw [X41]; /-> ⊢ Loc S P (odd 4) (star (S.c z 0) * S.c z 0 + -1 • (star (S.c z 1) * S.c z 1)) -/ exact (loc_pair S h _ _).add ((loc_pair S h _ _).smul _)
  --> ht : 4 < 5;  hp : 2 < dim 4  ⊢ Loc S P (odd 4) (X S z 4 2)
  · rw [X42]; /-> ⊢ Loc S P (odd 4) (star (S.c z 1) * S.c z 0) -/ exact loc_pair S h _ _

lemma here_X (z) {t p : ℕ} (ht : t < 5) (hp : p < dim t) : Loc S (· = z) (Numerics.odd t) (X S z t p) :=
  loc_X S (P := (· = z)) rfl ht hp

/-! ## Monomials, and a bound on their means -/

/-- Monomial number `t` on the sites `s 0, s 1, …`, whose types are the octal digits of `ts`. -/
def wd (s : ℕ → ℕ) (ts t : ℕ) : R :=
  if ts = 0 then 1 else X S (s 0) (ts % 8) (t % dim (ts % 8)) * wd (fun x => s (x + 1)) (ts / 8) (t / dim (ts % 8))
termination_by ts
decreasing_by omega

lemma wd_zero (s t) : wd S s 0 t = 1 := by rw [wd]; /-> ⊢ (if 0 = 0 then 1 else X S (s 0) (0 % 8) (t % dim (0 % 8)) * wd S (fun x => s (x + 1)) (0 / 8) (t / dim (0 % 8))) = 1 -/ simp
lemma monomials_zero : monomials 0 = 1 := by rw [monomials]; /-> ⊢ (if 0 = 0 then 1 else dim (0 % 8) * monomials (0 / 8)) = 1 -/ simp
lemma weight_zero (t) : weight 0 t = 1 := by rw [weight]; /-> ⊢ (if 0 = 0 then 1 else (if 0 % 8 = 4 ∧ t % dim (0 % 8) = 1 then 2 else 1) * weight (0 / 8) (t / dim (0 % 8))) = 1 -/ simp
lemma charge_zero (t) : charge 0 t = 0 := by rw [charge]; /-> ⊢ (if 0 = 0 then 0 else chg (0 % 8) (t % dim (0 % 8)) + charge (0 / 8) (t / dim (0 % 8))) = 0 -/ simp
lemma dim_pos (t) : 0 < dim t := Nat.succ_pos _

lemma wd_step (s ts t) : wd S s ts t =
    X S (s 0) (ts % 8) (t % dim (ts % 8)) * wd S (fun x => s (x + 1)) (ts / 8) (t / dim (ts % 8)) := by
  rw [wd]; /-> ⊢ (if ts = 0 then 1 else …) = X S (s 0) (ts % 8) (t % dim (ts % 8)) * wd S (fun x => s (x + 1)) (ts / 8) (t / dim (ts % 8)) -/ split_ifs with h <;> simp [h, X0, wd_zero]
lemma monomials_step (ts) : monomials ts = dim (ts % 8) * monomials (ts / 8) := by
  rw [monomials]; /-> ⊢ (if ts = 0 then 1 else dim (ts % 8) * monomials (ts / 8)) = dim (ts % 8) * monomials (ts / 8) -/ split_ifs with h <;> simp [h, dim, monomials_zero]
lemma weight_step (ts t) : weight ts t =
    (if ts % 8 = 4 ∧ t % dim (ts % 8) = 1 then 2 else 1) * weight (ts / 8) (t / dim (ts % 8)) := by
  by_cases h : ts = 0
  --> h : ts = 0
  · simp [h, weight_zero]
  --> h : ¬ts = 0
  · rw [weight, if_neg h]
lemma charge_step (ts t) : charge ts t = chg (ts % 8) (t % dim (ts % 8)) + charge (ts / 8) (t / dim (ts % 8)) := by
  rw [charge]; /-> ⊢ (if ts = 0 then 0 else …) = chg (ts % 8) (t % dim (ts % 8)) + charge (ts / 8) (t / dim (ts % 8)) -/ split_ifs with h <;> simp [h, dim, chg, charge_zero, Nat.mod_one]
lemma weight_pos (ts t) : 0 < weight ts t := by
  induction ts using Nat.strong_induction_on generalizing t with
  | _ ts ih =>
    --> ih : ∀ m < ts, ∀ (t : ℕ), 0 < weight m t
    by_cases h : ts = 0
    --> h : ts = 0
    · simp [h, weight_zero]
    --> h : ¬ts = 0
    · rw [weight_step]; /-> ⊢ 0 < (if ts % 8 = 4 ∧ t % dim (ts % 8) = 1 then 2 else 1) * weight (ts / 8) (t / dim (ts % 8)) -/ exact Nat.mul_pos (by split_ifs <;> simp) (ih _ (by omega) _)

lemma dig_zero (x b) : dig x b 0 = x % b := by simp [dig, pw]
lemma dig_succ (x b i) : dig x b (i + 1) = dig (x / b) b i := by
  simp [dig, pw, Nat.div_div_eq_div_mul, pow_succ']

lemma sum_mul_range {M : Type} [AddCommMonoid M] (a b : ℕ) (f : ℕ → M) :
    ∑ t ∈ range (a * b), f t = ∑ u ∈ range b, ∑ r ∈ range a, f (a * u + r) := by
  induction b with
  | zero => simp
  | succ b ih => rw [Nat.mul_succ, sum_range_add, ih, sum_range_succ]

lemma split_mod {a r : ℕ} (h : r ∈ range a) (u) : (a * u + r) % a = r := by
  rw [Nat.mul_add_mod, Nat.mod_eq_of_lt (mem_range.1 h)]
lemma split_div {a r : ℕ} (h : r ∈ range a) (u) : (a * u + r) / a = u := by
  have := mem_range.1 h
  --> this : r < a
  rw [Nat.mul_add_div (by omega), Nat.div_eq_of_lt this, add_zero]

def Proper (n : ℕ) (s : ℕ → ℕ) (ts : ℕ) : Prop :=
  ts < 8 ^ n ∧ ∀ x < n, dig ts 8 x < 5 ∧ s x < 1024 ∧ ∀ y < x, s y ≠ s x

lemma Proper.tail {n s ts} (h : Proper (n + 1) s ts) : Proper n (fun x => s (x + 1)) (ts / 8) := by
  refine ⟨by have := h.1; omega, fun x hx => ?_⟩
  --> x : ℕ;  hx : x < n
  --> ⊢ dig (ts / 8) 8 x < 5 ∧ (fun x => s (x + 1)) x < 1024 ∧ ∀ y < x, (fun x => s (x + 1)) y ≠ (fun x => s (x + 1)) x
  obtain ⟨a, b, c⟩ := h.2 (x + 1) (by omega)
  --> a : dig ts 8 (x + 1) < 5;  b : s (x + 1) < 1024;  c : ∀ y < x + 1, s y ≠ s (x + 1)
  exact ⟨by rwa [dig_succ] at a, b, fun y hy => c _ (by omega)⟩
lemma Proper.head {n s ts} (h : Proper (n + 1) s ts) : ts % 8 < 5 := by
  simpa [dig_zero] using (h.2 0 (by omega)).1
lemma Proper.away {n s ts} (h : Proper (n + 1) s ts) (x) (hx : x < n) : Away (s 0) (s (x + 1)) :=
  ⟨(h.2 0 (by omega)).2.1, (h.2 (x + 1) (by omega)).2.1, (h.2 (x + 1) (by omega)).2.2 0 (by omega)⟩
lemma Proper.nil {s ts} (h : Proper 0 s ts) : ts = 0 := by have := h.1; /-> this : ts < 8 ^ 0 -/ omega

lemma loc_wd {P : ℕ → Prop} {n s ts} (h : Proper n s ts) (hP : ∀ x < n, P (s x)) (t) : ∃ e, Loc S P e (wd S s ts t) := by
  induction n generalizing s ts t with
  --> h : Proper 0 s ts;  hP : ∀ x < 0, P (s x)
  | zero => rw [h.nil, wd_zero]; /-> ⊢ ∃ e, Loc S P e 1 -/ exact ⟨_, .one⟩
  | succ n ih =>
    --> ih : ∀ {s : ℕ → ℕ} {ts : ℕ}, Proper n s ts → (∀ x < n, P (s x)) → ∀ (t : ℕ), ∃ e, Loc S P e (wd S s ts t)
    --> h : Proper (n + 1) s ts;  hP : ∀ x < n + 1, P (s x)
    obtain ⟨e, he⟩ := ih h.tail (fun x hx => hP _ (by omega)) (t / dim (ts % 8))
    --> e : ℕ;  he : Loc S P e (wd S (fun x => s (x + 1)) (ts / 8) (t / dim (ts % 8)))
    rw [wd_step]
    --> ⊢ ∃ e, Loc S P e (X S (s 0) (ts % 8) (t % dim (ts % 8)) * wd S (fun x => s (x + 1)) (ts / 8) (t / dim (ts % 8)))
    exact ⟨_, (loc_X S (hP 0 (by omega)) h.head (Nat.mod_lt _ (dim_pos _))).mul he⟩

/-- Factor `x` has type `t`, or is the projector on a hole. -/
abbrev Holed (ts x t : ℕ) : Prop := dig ts 8 x = t ∨ dig ts 8 x = 1 ∧ centre = 0

lemma wd_hole {n s ts} (h : Proper n s ts) (x t) :
    (Holed ts x 2 → wd S s ts t * hole S (s x) = wd S s ts t) ∧
    (Holed ts x 3 → hole S (s x) * wd S s ts t = wd S s ts t) := by
  unfold Holed
  --> ⊢ (dig ts 8 x = 2 ∨ dig ts 8 x = 1 ∧ centre = 0 → …) ∧ (dig ts 8 x = 3 ∨ dig ts 8 x = 1 ∧ centre = 0 → …)
  induction n generalizing s ts t x with
  --> h : Proper 0 s ts
  | zero => simp [h.nil, dig]
  | succ n ih =>
    --> ih : ∀ {s : ℕ → ℕ} {ts : ℕ}, Proper n s ts → ∀ (x t : ℕ), (dig ts 8 x = 2 ∨ dig ts 8 x = 1 ∧ centre = 0 → wd S s ts t * hole S (s x) = wd S s ts t) ∧ (dig ts 8 x = 3 ∨ dig ts 8 x = 1 ∧ centre = 0 → hole S (s x) * wd S s ts t = wd S s ts t)
    --> h : Proper (n + 1) s ts
    rw [wd_step]
    cases x with
    | zero =>
      obtain ⟨e, he⟩ := loc_wd S h.tail h.away (t / dim (ts % 8))
      --> e : ℕ;  he : Loc S (Away (s 0)) e (wd S (fun x => s (x + 1)) (ts / 8) (t / dim (ts % 8)))  ⊢ (long)
      rw [dig_zero, mul_assoc, (loc_hole S (P := (· = s 0)) rfl).comm he]
      constructor <;> rintro (h2 | h2) <;> rcases Nat.mod_two_eq_zero_or_one t with h3 | h3 <;>
        simp [h2, dim, h3, X1, X20, X21, X30, X31, ← mul_assoc]
    | succ x =>
      obtain ⟨a, b⟩ := ih h.tail x (t / dim (ts % 8))
      --> a : dig (ts / 8) 8 x = 2 ∨ dig (ts / 8) 8 x = 1 ∧ centre = 0 → wd S (fun x => s (x + 1)) (ts / 8) (t / dim (ts % 8)) * hole S (s (x + 1)) = wd S (fun x => s (x + 1)) (ts / 8) (t / dim (ts % 8))
      --> b : dig (ts / 8) 8 x = 3 ∨ dig (ts / 8) 8 x = 1 ∧ centre = 0 → hole S (s (x + 1)) * wd S (fun x => s (x + 1)) (ts / 8) (t / dim (ts % 8)) = wd S (fun x => s (x + 1)) (ts / 8) (t / dim (ts % 8))
      --> ⊢ (long)
      rw [dig_succ]
      refine ⟨fun h2 => by rw [mul_assoc, a h2], fun h3 => ?_⟩
      --> h3 : dig (ts / 8) 8 x = 3 ∨ dig (ts / 8) 8 x = 1 ∧ centre = 0
      --> ⊢ hole S (s (x + 1)) * (X S (s 0) (ts % 8) (t % dim (ts % 8)) * wd S (fun x => s (x + 1)) (ts / 8) (t / dim (ts % 8))) = X S (s 0) (ts % 8) (t % dim (ts % 8)) * wd S (fun x => s (x + 1)) (ts / 8) (t / dim (ts % 8))
      have hx : x < n := by
        by_contra hx
        --> hx : ¬x < n  ⊢ False
        have : ts / 8 < 8 ^ x := h.tail.1.trans_le (Nat.pow_le_pow_right (by omega) (by omega))
        simp [dig, pw, Nat.div_eq_of_lt this] at h3
      rw [← mul_assoc, (here_X S (s 0) h.head (Nat.mod_lt _ (dim_pos _))).comm (loc_hole S (h.away x hx))]
      --> ⊢ (-1) ^ (odd (ts % 8) * 0) • (… * hole S (s (x + 1))) * … = …
      simp [mul_assoc, b h3]

def N (a : R) : ℝ := S.ω (star a * a)

lemma cauchy (a b : R) : S.ω (star a * b) ^ 2 ≤ N S a * N S b := by
  have h : S.ω (star b * a) = S.ω (star a * b) := by rw [← S.ω_star]; /-> ⊢ S.ω (star (star b * a)) = S.ω (star a * b) -/ simp
  have := discrim_le_zero (a := N S a) (b := 2 * S.ω (star a * b)) (c := N S b) fun x => by
    --> x : ℝ  ⊢ 0 ≤ N S a * (x * x) + 2 * S.ω (star a * b) * x + N S b
    have := S.ω_pos (x • a + b)
    --> this : 0 ≤ S.ω (star (x • a + b) * (x • a + b))
    simp [mul_add, add_mul, h] at this
    --> this : 0 ≤ x * (x * S.ω (star a * a)) + x * S.ω (star a * b) + (x * S.ω (star a * b) + S.ω (star b * b))
    unfold N; /-> ⊢ 0 ≤ S.ω (star a * a) * (x * x) + 2 * S.ω (star a * b) * x + S.ω (star b * b) -/ linarith
  --> this : discrim (N S a) (2 * S.ω (star a * b)) (N S b) ≤ 0
  unfold discrim at this; /-> this : (2 * S.ω (star a * b)) ^ 2 - 4 * N S a * N S b ≤ 0 -/ linarith

lemma N_sum (z) (A : R) : ∑ a ∈ range 3, N S (K S z a * A) = N S A := by
  have := congrArg (fun x => S.ω (star A * (x * A))) (E_sum S z)
  --> this : S.ω (star A * ((E S z 0 0 + E S z 1 1 + E S z 2 2) * A)) = S.ω (star A * (1 * A))
  simpa [sum_range_succ, N, E, mul_add, add_mul, mul_assoc] using this

theorem frobenius (hc : 0 ≤ centre ∧ centre ≤ 1) {n s ts} (h : Proper n s ts) (A B : R) :
    ∑ t ∈ range (monomials ts), S.ω (star A * (wd S s ts t * B)) ^ 2 / weight ts t ≤ N S A * N S B := by
  induction n generalizing s ts A B with
  --> h : Proper 0 s ts
  | zero => simpa [h.nil, wd_zero, monomials_zero, weight_zero] using cauchy S A B
  | succ n ih =>
    --> ih : ∀ {s : ℕ → ℕ} {ts : ℕ}, Proper n s ts → ∀ (A B : R), ∑ t ∈ range (monomials ts), S.ω (star A * (wd S s ts t * B)) ^ 2 / ↑(weight ts t) ≤ N S A * N S B
    --> h : Proper (n + 1) s ts
    have ih := ih h.tail
    --> ih : ∀ (A B : R), ∑ t ∈ range (monomials (ts / 8)), S.ω (star A * (wd S (fun x => s (x + 1)) (ts / 8) t * B)) ^ 2 / ↑(weight (ts / 8) t) ≤ N S A * N S B
    have hl := loc_wd S h.tail h.away
    --> hl : ∀ (t : ℕ), ∃ e, Loc S (Away (s 0)) e (wd S (fun x => s (x + 1)) (ts / 8) t)
    have ht := h.head
    --> ht : ts % 8 < 5
    rw [monomials_step, sum_mul_range, sum_congr rfl fun u _ => sum_congr rfl fun r hr => by
      --> u : ℕ;  x✝ : u ∈ range (monomials (ts / 8));  r : ℕ;  hr : r ∈ range (dim (ts % 8))
      --> ⊢ S.ω (star A * (wd S s ts (dim (ts % 8) * u + r) * B)) ^ 2 / ↑(weight ts (dim (ts % 8) * u + r)) = ?m.186 u r
      rw [wd_step, weight_step, split_mod hr, split_div hr]]
    --> ⊢ ∑ u ∈ range (monomials (ts / 8)), ∑ r ∈ range (dim (ts % 8)), S.ω (star A * (X S (s 0) (ts % 8) r * wd S (fun x => s (x + 1)) (ts / 8) u * B)) ^ 2 / ↑((if ts % 8 = 4 ∧ r = 1 then 2 else 1) * weight (ts / 8) u) ≤ N S A * N S B
    generalize wd S (fun x => s (x + 1)) (ts / 8) = W at ih hl
    --> W : ℕ → R
    --> ih : ∀ (A B : R), ∑ t ∈ range (monomials (ts / 8)), S.ω (star A * (W t * B)) ^ 2 / ↑(weight (ts / 8) t) ≤ N S A * N S B
    --> hl : ∀ (t : ℕ), ∃ e, Loc S (Away (s 0)) e (W t)
    --> ⊢ ∑ u ∈ range (monomials (ts / 8)), ∑ r ∈ range (dim (ts % 8)), S.ω (star A * (X S (s 0) (ts % 8) r * W u * B)) ^ 2 / … ≤ N S A * N S B
    generalize weight (ts / 8) = w at ih
    --> w : ℕ → ℕ
    --> ih : ∀ (A B : R), ∑ t ∈ range (monomials (ts / 8)), S.ω (star A * (W t * B)) ^ 2 / ↑(w t) ≤ N S A * N S B
    --> ⊢ ∑ u ∈ range (monomials (ts / 8)), ∑ r ∈ range (dim (ts % 8)), … / ↑(… * w u) ≤ N S A * N S B
    generalize range (monomials (ts / 8)) = U at ih
    --> U : Finset ℕ;  ih : ∀ (A B : R), ∑ t ∈ U, S.ω (star A * (W t * B)) ^ 2 / ↑(w t) ≤ N S A * N S B
    --> ⊢ ∑ u ∈ U, … ≤ N S A * N S B
    generalize ts % 8 = t at ht
    --> t : ℕ;  ht : t < 5
    --> ⊢ ∑ u ∈ U, ∑ r ∈ range (dim t), S.ω (star A * (X S (s 0) t r * W u * B)) ^ 2 / ↑((if t = 4 ∧ r = 1 then 2 else 1) * w u) ≤ N S A * N S B
    generalize s 0 = z at hl
    --> z : ℕ;  hl : ∀ (t : ℕ), ∃ e, Loc S (Away z) e (W t)
    --> ⊢ ∑ u ∈ U, ∑ r ∈ range (dim t), S.ω (star A * (X S z t r * W u * B)) ^ 2 / … ≤ N S A * N S B
    by_cases h0 : t = 0
    --> h0 : t = 0
    · simpa [h0, dim, X0] using ih A B
    --> h0 : ¬t = 0
    by_cases h1 : t = 1
    --> h1 : t = 1
    · have h2 := ih (X S z 1 0 * A) B
      --> h2 : ∑ t ∈ U, S.ω (star (X S z 1 0 * A) * (W t * B)) ^ 2 / ↑(w t) ≤ N S (X S z 1 0 * A) * N S B
      have h3 : star (X S z 1 0) = X S z 1 0 := by simp [X1]
      have h4 : N S (X S z 1 0 * A) = (1 - 2 * centre) * N S (K S z 0 * A) + centre ^ 2 * N S A := by
        have : hole S z * (hole S z * A) = hole S z * A := by simp [← mul_assoc]
        simp [N, K, X1, mul_sub, sub_mul, mul_assoc, this]; /-> ⊢ S.ω (star A * (hole S z * A)) - centre * S.ω (star A * (hole S z * A)) - (centre * S.ω (star A * (hole S z * A)) - centre * (centre * S.ω (star A * A))) = S.ω (star A * (hole S z * A)) - 2 * (centre * S.ω (star A * (hole S z * A))) + centre ^ 2 * S.ω (star A * A) -/ ring
      have h5 : N S (K S z 0 * A) ≤ N S A := by
        rw [← N_sum S z A]
        --> ⊢ N S (K S z 0 * A) ≤ ∑ a ∈ range 3, N S (K S z a * A)
        exact single_le_sum (f := fun a => N S (K S z a * A)) (fun _ _ => S.ω_pos _) (by simp)
      have h6 : 0 ≤ N S (K S z 0 * A) := S.ω_pos _
      have h7 : N S (X S z 1 0 * A) ≤ N S A := by
        nlinarith [mul_nonneg (sub_nonneg.2 h5) (show 0 ≤ 1 - centre ^ 2 by nlinarith),
          mul_nonneg h6 (show 0 ≤ 2 * centre - centre ^ 2 by nlinarith)]
      refine le_trans ?_ (h2.trans (mul_le_mul_of_nonneg_right h7 (S.ω_pos _)))
      --> ⊢ … ≤ ∑ t ∈ U, S.ω (star (X S z 1 0 * A) * (W t * B)) ^ 2 / ↑(w t)
      simp [h1, dim, h3, mul_assoc]
    --> h1 : ¬t = 1
    let x := fun u a b => S.ω (star A * (E S z a b * W u * B))
    have hx : ∀ u a b, x u a b ^ 2 = S.ω (star (K S z a * A) * (W u * (K S z b * B))) ^ 2 := by
      intro u a b
      --> u a b : ℕ
      obtain ⟨e, he⟩ := hl u
      --> e : ℕ;  he : Loc S (Away z) e (W u)
      obtain ⟨f, hf⟩ : ∃ f, Loc S (· = z) f (K S z b) := by
        unfold K; split_ifs
        --> h✝ : b = 0  ⊢ ∃ f, Loc S (fun x => x = z) f (hole S z)
        exacts [⟨_, loc_hole S rfl⟩, ⟨_, .c _ rfl⟩, ⟨_, .c _ rfl⟩]
      rw [← mul_assoc (W u), hf.comm he]
      --> ⊢ x u a b ^ 2 = S.ω (star (K S z a * A) * ((-1) ^ (f * e) • (K S z b * W u) * B)) ^ 2
      simp only [x, E, star_mul, mul_assoc, smul_mul_assoc, mul_smul_comm, map_smul, smul_eq_mul, mul_pow]
      --> ⊢ S.ω (star A * (star (K S z a) * (K S z b * (W u * B)))) ^ 2 = ((-1) ^ (f * e)) ^ 2 * S.ω (star A * (star (K S z a) * (K S z b * (W u * B)))) ^ 2
      rw [sq ((-1 : ℝ) ^ _), sign_sq, one_mul]
    have hX : ∀ u r, S.ω (star A * (X S z t r * W u * B)) = ∑ a ∈ range 3, ∑ b ∈ range 3, letter t r a b * x u a b := by
      simp [X, mat_apply, sum_mul, mul_sum, x]
    simp only [hX]
    --> ⊢ ∑ x_1 ∈ U, ∑ x_2 ∈ range (dim t), (∑ a ∈ range 3, ∑ b ∈ range 3, letter t x_2 a b * x x_1 a b) ^ 2 / ↑((if t = 4 ∧ x_2 = 1 then 2 else 1) * w x_1) ≤ N S A * N S B
    clear_value x
    calc _ ≤ ∑ u ∈ U, ∑ a ∈ range 3, ∑ b ∈ range 3, x u a b ^ 2 / w u := by
          refine sum_le_sum fun u _ => ?_
          --> u : ℕ;  x✝ : u ∈ U
          --> ⊢ ∑ x_1 ∈ range (dim t), (∑ a ∈ range 3, ∑ b ∈ range 3, letter t x_1 a b * x u a b) ^ 2 / ↑((if t = 4 ∧ x_1 = 1 then 2 else 1) * w u) ≤ …
          simp only [Nat.cast_mul, ← div_div, ← sum_div]
          --> ⊢ (∑ i ∈ range (dim t), (∑ a ∈ range 3, ∑ b ∈ range 3, letter t i a b * x u a b) ^ 2 / ↑(if t = 4 ∧ i = 1 then 2 else 1)) / ↑(w u) ≤ (∑ i ∈ range 3, ∑ i_1 ∈ range 3, x u i i_1 ^ 2) / ↑(w u)
          refine div_le_div_of_nonneg_right ?_ (Nat.cast_nonneg _)
          --> ⊢ ∑ i ∈ range (dim t), … ≤ ∑ i ∈ range 3, ∑ i_1 ∈ range 3, x u i i_1 ^ 2
          obtain rfl | rfl | rfl : t = 2 ∨ t = 3 ∨ t = 4 := by omega
          --> ⊢ ∑ i ∈ range (dim 2), (∑ a ∈ range 3, ∑ b ∈ range 3, letter 2 i a b * x u a b) ^ 2 / ↑(if 2 = 4 ∧ i = 1 then 2 else 1) ≤ …
          all_goals
            simp [dim, sum_range_succ, letter, Numerics.unit]
            nlinarith [sq_nonneg (x u 0 0), sq_nonneg (x u 0 1), sq_nonneg (x u 0 2), sq_nonneg (x u 1 0), sq_nonneg (x u 1 1),
              sq_nonneg (x u 1 2), sq_nonneg (x u 2 0), sq_nonneg (x u 2 1), sq_nonneg (x u 2 2), sq_nonneg (x u 1 1 + x u 2 2)]
      _ ≤ _ := by
          rw [← N_sum S z A, ← N_sum S z B, sum_mul_sum, sum_comm]
          --> ⊢ ∑ y ∈ range 3, ∑ x_1 ∈ U, ∑ b ∈ range 3, x x_1 y b ^ 2 / ↑(w x_1) ≤ ∑ i ∈ range 3, ∑ j ∈ range 3, N S (K S z i * A) * N S (K S z j * B)
          refine sum_le_sum fun a _ => ?_
          --> a : ℕ;  x✝ : a ∈ range 3
          --> ⊢ ∑ x_1 ∈ U, ∑ b ∈ range 3, x x_1 a b ^ 2 / ↑(w x_1) ≤ ∑ j ∈ range 3, N S (K S z a * A) * N S (K S z j * B)
          rw [sum_comm]
          --> ⊢ ∑ y ∈ range 3, ∑ x_1 ∈ U, x x_1 a y ^ 2 / ↑(w x_1) ≤ ∑ j ∈ range 3, N S (K S z a * A) * N S (K S z j * B)
          exact sum_le_sum fun b _ => by simp only [hx]; /-> b : ℕ;  x✝ : b ∈ range 3  ⊢ ∑ x ∈ U, S.ω (star (K S z a * A) * (W x * (K S z b * B))) ^ 2 / ↑(w x) ≤ N S (K S z a * A) * N S (K S z b * B) -/ exact ih _ _

theorem word_bound (hc : 0 ≤ centre ∧ centre ≤ 1) (hh : ∀ z, S.ω (hole S z) ≤ holes) {n s ts} (h : Proper n s ts)
    (x y : ℕ) (f : ℕ → ℝ) : ∑ t ∈ range (monomials ts), f t * S.ω (wd S s ts t) ≤
      (if Holed ts x 2 ∧ Holed ts y 3 then holes else 1) * √(∑ t ∈ range (monomials ts), weight ts t * f t ^ 2) := by
  have hp : ∀ z, 0 ≤ S.ω (hole S z) := fun z => by simpa using S.ω_pos (hole S z)
  have h0 : 0 ≤ holes := (hp 0).trans (hh 0)
  have key : ∀ c : ℝ, 0 ≤ c → ∑ t ∈ range (monomials ts), S.ω (wd S s ts t) ^ 2 / weight ts t ≤ c * c →
      ∑ t ∈ range (monomials ts), f t * S.ω (wd S s ts t) ≤ c * √(∑ t ∈ range (monomials ts), weight ts t * f t ^ 2) := by
    intro c c0 hc
    --> c : ℝ;  c0 : 0 ≤ c;  hc : ∑ t ∈ range (monomials ts), S.ω (wd S s ts t) ^ 2 / ↑(weight ts t) ≤ c * c
    rw [← Real.sqrt_mul_self c0, ← Real.sqrt_mul (by positivity), mul_comm (c * c)]
    --> ⊢ … ≤ √(… * (c * c))
    refine Real.le_sqrt_of_sq_le (le_trans ?_ (mul_le_mul_of_nonneg_left hc (by positivity)))
    --> ⊢ (∑ t ∈ range (monomials ts), f t * S.ω (wd S s ts t)) ^ 2 ≤ … * ∑ t ∈ range (monomials ts), S.ω (wd S s ts t) ^ 2 / ↑(weight ts t)
    refine sum_sq_le_sum_mul_sum_of_sq_le_mul _ (fun _ _ => by positivity) (fun _ _ => by positivity) fun t _ => le_of_eq ?_
    --> t : ℕ;  x✝ : t ∈ range (monomials ts)
    --> ⊢ (f t * S.ω (wd S s ts t)) ^ 2 = ↑(weight ts t) * f t ^ 2 * (S.ω (wd S s ts t) ^ 2 / ↑(weight ts t))
    have := weight_pos ts t
    --> this : 0 < weight ts t
    field_simp
  split_ifs with hxy
  --> hxy : Holed ts x 2 ∧ Holed ts y 3  ⊢ … ≤ holes * …
  · refine key _ h0 ?_
    --> ⊢ ∑ t ∈ range (monomials ts), S.ω (wd S s ts t) ^ 2 / ↑(weight ts t) ≤ holes * holes
    have := frobenius S hc h (hole S (s y)) (hole S (s x))
    --> this : ∑ t ∈ range (monomials ts), S.ω (star (hole S (s y)) * (wd S s ts t * hole S (s x))) ^ 2 / ↑(weight ts t) ≤ N S (hole S (s y)) * N S (hole S (s x))
    simp only [N, star_hole, hole_hole, (wd_hole S h x _).1 hxy.1, (wd_hole S h y _).2 hxy.2] at this
    --> this : ∑ x ∈ range (monomials ts), S.ω (wd S s ts x) ^ 2 / ↑(weight ts x) ≤ S.ω (hole S (s y)) * S.ω (hole S (s x))
    exact this.trans (mul_le_mul (hh _) (hh _) (hp _) h0)
  --> hxy : ¬(Holed ts x 2 ∧ Holed ts y 3)
  --> ⊢ ∑ t ∈ range (monomials ts), f t * S.ω (wd S s ts t) ≤ 1 * √(∑ t ∈ range (monomials ts), ↑(weight ts t) * f t ^ 2)
  · exact key 1 zero_le_one (by simpa [N, S.ω_one] using frobenius S hc h 1 1)

end
end TJ
/-! ## Products of one-site operators, summed against a coefficient function -/
namespace TJ
open Finset Numerics
noncomputable section

variable {R : Type} [Ring R] [StarRing R] [Algebra ℝ R] [StarModule ℝ R] (S : Setting R)
variable {ι : Type} [AddCommMonoid ι]

/-- A factor at site `z` of type `t`. Its component `r` comes with `n r` terms, each of which multiplies the coefficient
by `c r j` and moves its index by `d r j`. -/
structure Leg (ι : Type) where
  z : ℕ
  t : ℕ
  n : ℕ → ℕ
  c : ℕ → ℕ → ℝ
  d : ℕ → ℕ → ι

def Leg.idx (l : Leg ι) : Finset (Σ _ : ℕ, ℕ) := (range (dim l.t)).sigma fun r => range (l.n r)
lemma Leg.lt {l : Leg ι} {x} (h : x ∈ l.idx) : x.1 < dim l.t := mem_range.1 (mem_sigma.1 h).1

def app (l : Leg ι) (F : ι → R) (m : ι) : R :=
  ∑ x ∈ l.idx, l.c x.1 x.2 • (X S l.z l.t x.1 * F (m + l.d x.1 x.2))
lemma app_eq (l : Leg ι) (F : ι → R) (m : ι) : app S l F m =
    ∑ r ∈ range (dim l.t), ∑ j ∈ range (l.n r), l.c r j • (X S l.z l.t r * F (m + l.d r j)) := sum_sigma _ _ _

def Term (L : ℕ → Leg ι) (f : ι → ℝ) : List ℕ → ι → R
  | [] => fun m => f m • 1
  | i :: l => app S (L i) (Term L f l)

lemma app_smul (l : Leg ι) (s : ℝ) (F : ι → R) : app S l (s • F) = s • app S l F := by
  ext m; /-> m : ι  ⊢ app S l (s • F) m = (s • app S l F) m -/ simp [app, smul_sum, smul_comm s]

def termMap (L : ℕ → Leg ι) (l : List ℕ) (m : ι) : (ι → ℝ) →ₗ[ℝ] R where
  toFun f := Term S L f l m
  map_add' f g := by
    --> ⊢ Term S L (f + g) l m = Term S L f l m + Term S L g l m
    induction l generalizing m with
    --> ⊢ Term S L (f + g) [] m = Term S L f [] m + Term S L g [] m
    | nil => simp [Term, add_smul]
    --> i : ℕ;  ih : ∀ (m : ι), Term S L (f + g) l m = Term S L f l m + Term S L g l m
    --> ⊢ Term S L (f + g) (i :: l) m = Term S L f (i :: l) m + Term S L g (i :: l) m
    | cons i l ih => simp [Term, app, ih, mul_add, sum_add_distrib]
  map_smul' s f := by
    --> ⊢ Term S L (s • f) l m = (RingHom.id ℝ) s • Term S L f l m
    induction l generalizing m with
    --> ⊢ Term S L (s • f) [] m = (RingHom.id ℝ) s • Term S L f [] m
    | nil => simp [Term, mul_smul]
    --> i : ℕ;  ih : ∀ (m : ι), Term S L (s • f) l m = (RingHom.id ℝ) s • Term S L f l m
    --> ⊢ Term S L (s • f) (i :: l) m = (RingHom.id ℝ) s • Term S L f (i :: l) m
    | cons i l ih => simp only [RingHom.id_apply] at ih; /-> ih : ∀ (m : ι), Term S L (s • f) l m = s • Term S L f l m -/ simp [Term, app, ih, smul_sum, smul_comm s]

lemma term_map {L L' : ℕ → Leg ι} (f) (q : ℕ → ℕ) {l : List ℕ} (h : ∀ i ∈ l, L (q i) = L' i) :
    Term S L f (l.map q) = Term S L' f l := by
  induction l with
  --> h : ∀ i ∈ [], L (q i) = L' i  ⊢ Term S L f (List.map q []) = Term S L' f []
  | nil => rfl
  --> i : ℕ;  ih : (∀ i ∈ l, L (q i) = L' i) → Term S L f (List.map q l) = Term S L' f l
  --> h : ∀ i_1 ∈ i :: l, L (q i_1) = L' i_1  ⊢ Term S L f (List.map q (i :: l)) = Term S L' f (i :: l)
  | cons i l ih => simp [Term, h i (by simp), ih fun j hj => h j (by simp [hj])]

lemma loc_term {P : ℕ → Prop} (L : ℕ → Leg ι) (f) {l : List ℕ} (h : ∀ i ∈ l, (L i).t < 5 ∧ P (L i).z) (m) :
    Loc S P (l.map fun i => Numerics.odd (L i).t).sum (Term S L f l m) := by
  induction l generalizing m with
  --> h : ∀ i ∈ [], (L i).t < 5 ∧ P (L i).z
  --> ⊢ Loc S P (List.map (fun i => odd (L i).t) []).sum (Term S L f [] m)
  | nil => exact Loc.one.smul _
  | cons i l ih =>
    --> i : ℕ
    --> ih : (∀ i ∈ l, (L i).t < 5 ∧ P (L i).z) → ∀ (m : ι), Loc S P (List.map (fun i => odd (L i).t) l).sum (Term S L f l m)
    --> h : ∀ i_1 ∈ i :: l, (L i_1).t < 5 ∧ P (L i_1).z
    --> ⊢ Loc S P (List.map (fun i => odd (L i).t) (i :: l)).sum (Term S L f (i :: l) m)
    exact sum_induction _ _ (fun _ _ => Loc.add) Loc.zero fun x hx =>
      ((loc_X S (h i (by simp)).2 (h i (by simp)).1 (Leg.lt hx)).mul (ih (fun j hj => h j (by simp [hj])) _)).smul _

def Good (k : ℕ) (L : ℕ → Leg ι) : Prop :=
  ∀ i < k, (L i).t < 5 ∧ ∀ j < k, i ≠ j → Away (L i).z (L j).z

lemma app_swap {a b : Leg ι} (ha : a.t < 5) (hb : b.t < 5) (h : Away a.z b.z) (F : ι → R) :
    app S b (app S a F) = (-1 : ℝ) ^ (Numerics.odd a.t * Numerics.odd b.t) • app S a (app S b F) := by
  ext m
  --> m : ι  ⊢ app S b (app S a F) m = ((-1) ^ (odd a.t * odd b.t) • app S a (app S b F)) m
  simp only [app, Pi.smul_apply, mul_sum, smul_sum]
  --> ⊢ ∑ x ∈ b.idx, ∑ x_1 ∈ a.idx, b.c x.fst x.snd • (X S b.z b.t x.fst * a.c x_1.fst x_1.snd • (X S a.z a.t x_1.fst * F (m + b.d x.fst x.snd + a.d x_1.fst x_1.snd))) = ∑ x ∈ a.idx, ∑ x_1 ∈ b.idx, (-1) ^ (odd a.t * odd b.t) • a.c x.fst x.snd • (X S a.z a.t x.fst * b.c x_1.fst x_1.snd • (X S b.z b.t x_1.fst * F (m + a.d x.fst x.snd + b.d x_1.fst x_1.snd)))
  rw [sum_comm]
  --> ⊢ ∑ y ∈ a.idx, ∑ x ∈ b.idx, b.c x.fst x.snd • (X S b.z b.t x.fst * a.c y.fst y.snd • (X S a.z a.t y.fst * F (m + b.d x.fst x.snd + a.d y.fst y.snd))) = …
  refine sum_congr rfl fun x hx => sum_congr rfl fun y hy => ?_
  --> x : (_ : ℕ) × ℕ;  hx : x ∈ a.idx;  y : (_ : ℕ) × ℕ;  hy : y ∈ b.idx
  --> ⊢ b.c y.fst y.snd • (X S b.z b.t y.fst * a.c x.fst x.snd • (X S a.z a.t x.fst * F (m + b.d y.fst y.snd + a.d x.fst x.snd))) = (-1) ^ (odd a.t * odd b.t) • a.c x.fst x.snd • (X S a.z a.t x.fst * b.c y.fst y.snd • (X S b.z b.t y.fst * F (m + a.d x.fst x.snd + b.d y.fst y.snd)))
  simp only [mul_smul_comm, ← mul_assoc, (here_X S a.z ha (Leg.lt hx)).comm (loc_X S h hb (Leg.lt hy)), smul_mul_assoc]
  --> ⊢ b.c y.fst y.snd • a.c x.fst x.snd • (-1) ^ (odd a.t * odd b.t) • (X S a.z a.t x.fst * X S b.z b.t y.fst * …) = (-1) ^ (odd a.t * odd b.t) • a.c x.fst x.snd • b.c y.fst y.snd • (X S a.z a.t x.fst * X S b.z b.t y.fst * …)
  rw [add_right_comm]; /-> ⊢ b.c y.fst y.snd • a.c x.fst x.snd • (-1) ^ (odd a.t * odd b.t) • … = (-1) ^ (odd a.t * odd b.t) • a.c x.fst x.snd • b.c y.fst y.snd • (X S a.z a.t x.fst * X S b.z b.t y.fst * F (m + a.d x.fst x.snd + b.d y.fst y.snd)) -/ module

/-- The number of exchanges of fermions that put a list in descending order, after reversing it if `h = 1`. -/
def sg (ε : ℕ → ℕ) (h : ℕ) : List ℕ → ℕ
  | [] => 0
  | i :: l => (l.map fun j => ε j * (ε i * ((if i < j then 1 else 0) + h))).sum + sg ε h l

def asc (n : ℕ) (q : ℕ → ℕ) : List ℕ := (List.range n).map q
def down : ℕ → List ℕ
  | 0 => []
  | n + 1 => n :: down n

lemma mem_down {i n} : i ∈ down n ↔ i < n := by
  induction n with
  --> ⊢ i ∈ down 0 ↔ i < 0
  | zero => simp [down]
  --> ih : i ∈ down n ↔ i < n  ⊢ i ∈ down (n + 1) ↔ i < n + 1
  | succ n ih => simp [down, ih]; /-> ⊢ i = n ∨ i < n ↔ i ≤ n -/ omega
lemma down_sorted (n) : (down n).Pairwise (· > ·) := by
  induction n with
  --> ⊢ List.Pairwise (fun x1 x2 => x1 > x2) (down 0)
  | zero => simp [down]
  --> ih : List.Pairwise (fun x1 x2 => x1 > x2) (down n)
  --> ⊢ List.Pairwise (fun x1 x2 => x1 > x2) (down (n + 1))
  | succ n ih => simp [down, ih, mem_down]
lemma sum_down (f : ℕ → ℕ) (n) : ((down n).map f).sum = ∑ i ∈ range n, f i := by
  induction n with
  --> ⊢ (List.map f (down 0)).sum = ∑ i ∈ range 0, f i
  | zero => simp [down]
  --> ih : (List.map f (down n)).sum = ∑ i ∈ range n, f i
  --> ⊢ (List.map f (down (n + 1))).sum = ∑ i ∈ range (n + 1), f i
  | succ n ih => simp [down, ih, sum_range_succ, add_comm (f n)]

lemma sg_asc (ε : ℕ → ℕ) (hε : ∀ i, ε i < 2) (h n q) : sg ε h (asc n q) = ∑ x ∈ range n,
    if ε (q x) = 0 then 0 else ∑ y ∈ range x, ε (q y) * ((if q y < q x then 1 else 0) + h) := by
  have key : ∀ x l, sg ε h (l ++ [x]) = sg ε h l + ε x * (l.map fun i => ε i * ((if i < x then 1 else 0) + h)).sum := by
    intro x l
    --> x : ℕ;  l : List ℕ
    induction l with
    --> ⊢ sg ε h ([] ++ [x]) = sg ε h [] + ε x * (List.map (fun i => ε i * ((if i < x then 1 else 0) + h)) []).sum
    | nil => simp [sg]
    | cons i l ih =>
      --> i : ℕ
      --> ih : sg ε h (l ++ [x]) = sg ε h l + ε x * (List.map (fun i => ε i * ((if i < x then 1 else 0) + h)) l).sum
      --> ⊢ sg ε h (i :: l ++ [x]) = sg ε h (i :: l) + ε x * (List.map … (i :: l)).sum
      simp only [List.cons_append, sg, ih, List.map_append, List.sum_append, List.map_cons, List.sum_cons, List.map_nil, List.sum_nil]
      --> ⊢ (List.map (fun j => ε j * (ε i * ((if i < j then 1 else 0) + h))) l).sum + (ε x * (ε i * ((if i < x then 1 else 0) + h)) + 0) + (sg ε h l + ε x * (List.map … l).sum) = (List.map (fun j => ε j * (ε i * ((if i < j then 1 else 0) + h))) l).sum + sg ε h l + ε x * (ε i * ((if i < x then 1 else 0) + h) + (List.map (fun i => ε i * ((if i < x then 1 else 0) + h)) l).sum)
      ring
  induction n with
  --> ⊢ sg ε h (asc 0 q) = ∑ x ∈ range 0, …
  | zero => simp [asc, sg]
  | succ n ih =>
    --> ih : sg ε h (asc n q) = ∑ x ∈ range n, if ε (q x) = 0 then 0 else ∑ y ∈ range x, ε (q y) * ((if q y < q x then 1 else 0) + h)
    --> ⊢ sg ε h (asc (n + 1) q) = ∑ x ∈ range (n + 1), …
    rw [sum_range_succ, ← ih, asc, List.range_succ, List.map_append, List.map_singleton, key, List.map_map]
    --> ⊢ sg ε h (List.map q (List.range n)) + ε (q n) * (List.map ((fun i => ε i * ((if i < q n then 1 else 0) + h)) ∘ q) (List.range n)).sum = sg ε h (asc n q) + if ε (q n) = 0 then 0 else ∑ y ∈ range n, ε (q y) * ((if q y < q n then 1 else 0) + h)
    obtain h0 | h0 : ε (q n) = 0 ∨ ε (q n) = 1 := by have := hε (q n); /-> this : ε (q n) < 2 -/ omega
    · simp [h0, asc]
    · rw [h0, one_mul, if_neg one_ne_zero]; /-> ⊢ sg ε h (List.map q (List.range n)) + … = sg ε h (asc n q) + … -/ rfl

lemma odd_lt (t) : Numerics.odd t < 2 := Nat.mod_lt _ (by omega)

lemma term_perm {k} {L : ℕ → Leg ι} (hL : Good k L) (f) {l l' : List ℕ} (h : l.Perm l') (hk : ∀ i ∈ l, i < k) :
    (-1 : ℝ) ^ sg (fun i => Numerics.odd (L i).t) 0 l • Term S L f l =
    (-1 : ℝ) ^ sg (fun i => Numerics.odd (L i).t) 0 l' • Term S L f l' := by
  induction h with
  --> hk : ∀ i ∈ [], i < k
  --> ⊢ (-1) ^ sg (fun i => odd (L i).t) 0 [] • Term S L f [] = (-1) ^ sg (fun i => odd (L i).t) 0 [] • Term S L f []
  | nil => rfl
  | cons x h ih =>
    --> x : ℕ;  h : l₁✝.Perm l₂✝
    --> ih : (∀ i ∈ l₁✝, i < k) → (-1) ^ sg (fun i => odd (L i).t) 0 l₁✝ • Term S L f l₁✝ = (-1) ^ sg (fun i => odd (L i).t) 0 l₂✝ • Term S L f l₂✝
    --> hk : ∀ i ∈ x :: l₁✝, i < k
    --> ⊢ (-1) ^ sg (fun i => odd (L i).t) 0 (x :: l₁✝) • Term S L f (x :: l₁✝) = (-1) ^ sg (fun i => odd (L i).t) 0 (x :: l₂✝) • Term S L f (x :: l₂✝)
    simp only [sg, Term, pow_add, mul_smul]
    --> ⊢ (-1) ^ (List.map (fun j => odd (L j).t * (odd (L x).t * ((if x < j then 1 else 0) + 0))) l₁✝).sum • (-1) ^ sg (fun i => odd (L i).t) 0 l₁✝ • app S (L x) (Term S L f l₁✝) = (-1) ^ (List.map (fun j => odd (L j).t * (odd (L x).t * ((if x < j then 1 else 0) + 0))) l₂✝).sum • (-1) ^ sg (fun i => odd (L i).t) 0 l₂✝ • app S (L x) (Term S L f l₂✝)
    rw [← app_smul, ih fun j hj => hk j (by simp [hj]), app_smul, (h.map _).sum_eq]
  | swap x y l =>
    --> x y : ℕ;  hk : ∀ i ∈ y :: x :: l, i < k
    --> ⊢ (-1) ^ sg (fun i => odd (L i).t) 0 (y :: x :: l) • Term S L f (y :: x :: l) = (-1) ^ sg (fun i => odd (L i).t) 0 (x :: y :: l) • Term S L f (x :: y :: l)
    by_cases e : x = y
    --> e : x = y
    · rw [e]
    --> e : ¬x = y
    have hx := hk x (by simp)
    --> hx : x < k
    have hy := hk y (by simp)
    --> hy : y < k
    simp only [sg, Term, List.map_cons, List.sum_cons]
    rw [app_swap S (hL x hx).1 (hL y hy).1 ((hL x hx).2 y hy e), smul_smul]
    congr 1
    rcases lt_or_gt_of_ne e with e | e
    --> e : x < y  ⊢ (long)
    · rw [if_pos e, if_neg (by omega : ¬ y < x)]; ring
    --> e : y < x  ⊢ (long)
    · rw [if_pos e, if_neg (by omega : ¬ x < y)]; ring_nf; simp [pow_mul']
  --> h : l₁✝.Perm l₂✝;  a✝ : l₂✝.Perm l₃✝
  --> a : (∀ i ∈ l₁✝, i < k) → (-1) ^ sg (fun i => odd (L i).t) 0 l₁✝ • Term S L f l₁✝ = (-1) ^ sg (fun i => odd (L i).t) 0 l₂✝ • Term S L f l₂✝
  --> b : (∀ i ∈ l₂✝, i < k) → (-1) ^ sg (fun i => odd (L i).t) 0 l₂✝ • Term S L f l₂✝ = (-1) ^ sg (fun i => odd (L i).t) 0 l₃✝ • Term S L f l₃✝
  --> hk : ∀ i ∈ l₁✝, i < k
  --> ⊢ (-1) ^ sg (fun i => odd (L i).t) 0 l₁✝ • Term S L f l₁✝ = (-1) ^ sg (fun i => odd (L i).t) 0 l₃✝ • Term S L f l₃✝
  | trans h _ a b => rw [a hk, b fun i hi => hk i (h.mem_iff.2 hi)]

lemma term_embed {k n} {L : ℕ → Leg ι} (hL : Good k L) (f) {q : ℕ → ℕ} (hq : ∀ i < n, q i < k)
    (hi : ∀ i < n, ∀ j < n, q i = q j → i = j) (hs : ∀ e < k, (∀ F, app S (L e) F = F) ∨ ∃ i < n, q i = e) :
    Term S L f (down k) = (-1 : ℝ) ^ sg (fun i => Numerics.odd (L i).t) 0 (asc n q) • Term S L f (asc n q) := by
  have hk : ∀ i ∈ asc n q, i < k := by simpa [asc] using hq
  have h1 := (down_sorted k).filter (· ∈ asc n q)
  --> h1 : List.Pairwise (fun x1 x2 => x1 > x2) (List.filter (fun x => decide (x ∈ asc n q)) (down k))
  have h2 : (asc n q).Perm ((down k).filter (· ∈ asc n q)) := by
    refine (List.perm_ext_iff_of_nodup (List.nodup_range.map_on (by simpa using hi)) (h1.imp ne_of_gt)).2 fun a => ?_
    --> a : ℕ  ⊢ a ∈ List.map q (List.range n) ↔ a ∈ List.filter (fun x => decide (x ∈ asc n q)) (down k)
    rw [List.mem_filter, mem_down, decide_eq_true_eq]
    --> ⊢ a ∈ List.map q (List.range n) ↔ a < k ∧ a ∈ asc n q
    exact ⟨fun h => ⟨hk a h, h⟩, And.right⟩
  have h3 : ∀ ε (l : List ℕ), l.Pairwise (· > ·) → sg ε 0 l = 0 := by
    intro ε l h
    --> ε : ℕ → ℕ;  l : List ℕ;  h : List.Pairwise (fun x1 x2 => x1 > x2) l
    induction h with
    --> ⊢ sg ε 0 [] = 0
    | nil => rfl
    | cons h _ ih =>
      --> h : ∀ a' ∈ l✝, a✝¹ > a';  a✝ : List.Pairwise (fun x1 x2 => x1 > x2) l✝;  ih : sg ε 0 l✝ = 0
      --> ⊢ sg ε 0 (a✝¹ :: l✝) = 0
      rw [sg, ih, List.sum_eq_zero]
      --> ⊢ ∀ x ∈ List.map (fun j => ε j * (ε a✝¹ * ((if a✝¹ < j then 1 else 0) + 0))) l✝, x = 0
      simp only [List.forall_mem_map]
      --> ⊢ ∀ j ∈ l✝, ε j * (ε a✝¹ * ((if a✝¹ < j then 1 else 0) + 0)) = 0
      intro j hj; /-> j : ℕ;  hj : j ∈ l✝ -/ simp [(h j hj).not_gt]
  rw [term_perm S hL f h2 hk, h3 _ _ h1, pow_zero, one_smul]
  --> ⊢ Term S L f (down k) = Term S L f (List.filter (fun x => decide (x ∈ asc n q)) (down k))
  clear h1 h2 h3 hk hq hL
  induction k with
  --> hs : ∀ e < 0, (∀ (F : ι → R), app S (L e) F = F) ∨ ∃ i < n, q i = e
  --> ⊢ Term S L f (down 0) = Term S L f (List.filter (fun x => decide (x ∈ asc n q)) (down 0))
  | zero => rfl
  | succ k ih =>
    --> ih : (∀ e < k, (∀ (F : ι → R), app S (L e) F = F) ∨ ∃ i < n, q i = e) → Term S L f (down k) = Term S L f (List.filter (fun x => decide (x ∈ asc n q)) (down k))
    --> hs : ∀ e < k + 1, (∀ (F : ι → R), app S (L e) F = F) ∨ ∃ i < n, q i = e
    --> ⊢ Term S L f (down (k + 1)) = Term S L f (List.filter (fun x => decide (x ∈ asc n q)) (down (k + 1)))
    have ih := ih fun e he => hs e (by omega)
    --> ih : Term S L f (down k) = Term S L f (List.filter (fun x => decide (x ∈ asc n q)) (down k))
    by_cases h : k ∈ asc n q
    --> h : k ∈ asc n q
    · simp [down, h, Term, ih]
    --> h : k ∉ asc n q
    · simp [down, h, Term, ih, (hs k (by omega)).resolve_right (by simpa [asc] using h)]

def Leg.flip (h : ℕ) (l : Leg ι) : Leg ι :=
  ⟨l.z, adj h l.t, fun r => l.n (turn h l.t r), fun r => l.c (turn h l.t r), fun r => l.d (turn h l.t r)⟩

lemma dim_adj (h) {t} (ht : t < 5) : dim (adj h t) = dim t := by
  unfold dim adj Numerics.odd; /-> ⊢ (if h = 0 ∨ t / 2 % 2 = 0 then t else 5 - t) / 2 + 1 = t / 2 + 1 -/ split_ifs <;> omega

lemma star_term {k} {L : ℕ → Leg ι} (hL : Good k L) (f) {l : List ℕ} (hk : ∀ i ∈ l, i < k) (hn : l.Nodup) (m) :
    star (Term S L f l m) = (-1 : ℝ) ^ (sg (fun i => Numerics.odd (L i).t) 1 l + sg (fun i => Numerics.odd (L i).t) 0 l) •
      Term S (fun i => (L i).flip 1) f l m := by
  induction l generalizing m with
  --> hk : ∀ i ∈ [], i < k;  hn : [].Nodup
  --> ⊢ star (Term S L f [] m) = (-1) ^ (sg (fun i => odd (L i).t) 1 [] + sg (fun i => odd (L i).t) 0 []) • Term S (fun i => Leg.flip 1 (L i)) f [] m
  | nil => simp [Term, sg]
  | cons i l ih =>
    --> i : ℕ
    --> ih : (∀ i ∈ l, i < k) → l.Nodup → ∀ (m : ι), star (Term S L f l m) = (-1) ^ (sg (fun i => odd (L i).t) 1 l + sg (fun i => odd (L i).t) 0 l) • Term S (fun i => Leg.flip 1 (L i)) f l m
    --> hk : ∀ i_1 ∈ i :: l, i_1 < k;  hn : (i :: l).Nodup
    --> ⊢ star (Term S L f (i :: l) m) = (-1) ^ (sg (fun i => odd (L i).t) 1 (i :: l) + sg (fun i => odd (L i).t) 0 (i :: l)) • Term S (fun i => Leg.flip 1 (L i)) f (i :: l) m
    rw [List.nodup_cons] at hn
    --> hn : i ∉ l ∧ l.Nodup
    have hi := hL i (hk i (by simp))
    --> hi : (L i).t < 5 ∧ ∀ j < k, i ≠ j → Away (L i).z (L j).z
    have hl : ∀ j ∈ l, j < k := fun j hj => hk j (by simp [hj])
    have h1 := loc_term S (P := Away (L i).z) L f (l := l) fun j hj =>
      ⟨(hL j (hl j hj)).1, hi.2 j (hl j hj) (by rintro rfl; /-> hj : i ∈ l  ⊢ False -/ exact hn.1 hj)⟩
    --> h1 : ∀ (m : ι), Loc S (Away (L i).z) (List.map (fun i => odd (L i).t) l).sum (Term S L f l m)
    have h2 : ∀ ε : ℕ → ℕ, (-1 : ℝ) ^ (sg ε 1 (i :: l) + sg ε 0 (i :: l)) =
        (-1) ^ (ε i * (l.map ε).sum) * (-1) ^ (sg ε 1 l + sg ε 0 l) := by
      intro ε
      --> ε : ℕ → ℕ
      simp only [sg, mul_add, add_zero, mul_one, List.sum_map_add, List.sum_map_mul_right]
      --> ⊢ (-1) ^ ((List.map (fun i_1 => ε i_1 * (ε i * if i < i_1 then 1 else 0)) l).sum + (List.map ε l).sum * ε i + sg ε 1 l + ((List.map (fun i_1 => ε i_1 * (ε i * if i < i_1 then 1 else 0)) l).sum + sg ε 0 l)) = …
      generalize (l.map fun j => ε j * (ε i * if i < j then 1 else 0)).sum = e
      --> e : ℕ  ⊢ (-1) ^ (e + (List.map ε l).sum * ε i + sg ε 1 l + (e + sg ε 0 l)) = …
      ring_nf; /-> ⊢ (-1) ^ (e * 2) * (-1) ^ ((List.map ε l).sum * ε i) * (-1) ^ sg ε 1 l * (-1) ^ sg ε 0 l = (-1) ^ ((List.map ε l).sum * ε i) * (-1) ^ sg ε 1 l * (-1) ^ sg ε 0 l -/ simp [pow_mul']
    rw [h2]
    --> ⊢ star (Term S L f (i :: l) m) = ((-1) ^ (odd (L i).t * (List.map (fun i => odd (L i).t) l).sum) * (-1) ^ (sg (fun i => odd (L i).t) 1 l + sg (fun i => odd (L i).t) 0 l)) • …
    simp only [Term, app_eq, star_sum, smul_sum]
    --> ⊢ ∑ x ∈ range (dim (L i).t), ∑ x_1 ∈ range ((L i).n x), star ((L i).c x x_1 • (X S (L i).z (L i).t x * Term S L f l (m + (L i).d x x_1))) = ∑ x ∈ range (dim (Leg.flip 1 (L i)).t), ∑ x_1 ∈ range ((Leg.flip 1 (L i)).n x), … • (Leg.flip 1 (L i)).c x x_1 • (X S (Leg.flip 1 (L i)).z (Leg.flip 1 (L i)).t x * Term S (fun i => Leg.flip 1 (L i)) f l (m + (Leg.flip 1 (L i)).d x x_1))
    rw [← sum_range_reflect]
    --> ⊢ ∑ j ∈ range (dim (L i).t), ∑ x ∈ range ((L i).n (dim (L i).t - 1 - j)), star ((L i).c (dim (L i).t - 1 - j) x • (X S (L i).z (L i).t (dim (L i).t - 1 - j) * Term S L f l (m + (L i).d (dim (L i).t - 1 - j) x))) = …
    refine sum_congr (by rw [Leg.flip, dim_adj _ hi.1]) fun r hr => sum_congr rfl fun j _ => ?_
    --> r : ℕ;  hr : r ∈ range (dim (Leg.flip 1 (L i)).t);  j : ℕ;  x✝ : j ∈ range ((Leg.flip 1 (L i)).n r)
    --> ⊢ star ((L i).c (dim (L i).t - 1 - r) j • (X S (L i).z (L i).t (dim (L i).t - 1 - r) * Term S L f l (m + (L i).d (dim (L i).t - 1 - r) j))) = … • (Leg.flip 1 (L i)).c r j • (X S (Leg.flip 1 (L i)).z (Leg.flip 1 (L i)).t r * Term S (fun i => Leg.flip 1 (L i)) f l (m + (Leg.flip 1 (L i)).d r j))
    rw [mem_range, Leg.flip, dim_adj _ hi.1] at hr
    --> hr : r < dim (L i).t
    have h3 := star_X S (L i).z hi.1 hr
    --> h3 : star (X S (L i).z (L i).t (turn 1 (L i).t r)) = X S (L i).z (adj 1 (L i).t) r
    rw [star_smul, star_mul, (here_X S (L i).z hi.1 (by omega)).adjoint.comm (h1 _).adjoint, ih hl hn.2]
    --> ⊢ star ((L i).c (dim (L i).t - 1 - r) j) • … • (star (X S (L i).z (L i).t (dim (L i).t - 1 - r)) * … • Term S (fun i => Leg.flip 1 (L i)) f l (m + (L i).d (dim (L i).t - 1 - r) j)) = ((-1) ^ (odd (L i).t * (List.map (fun i => odd (L i).t) l).sum) * (-1) ^ (sg (fun i => odd (L i).t) 1 l + sg (fun i => odd (L i).t) 0 l)) • …
    simp only [turn, one_ne_zero, if_false] at h3
    --> h3 : star (X S (L i).z (L i).t (dim (L i).t - 1 - r)) = X S (L i).z (adj 1 (L i).t) r
    generalize Term S (fun i => (L i).flip 1) f l = T
    --> T : ι → R
    --> ⊢ … • … • (… * … • T …) = … • (Leg.flip 1 (L i)).c r j • (… * T (m + (Leg.flip 1 (L i)).d r j))
    simp only [h3, Leg.flip, turn, one_ne_zero, if_false, star_trivial, mul_smul_comm]
    --> ⊢ (L i).c (dim (L i).t - 1 - r) j • … • … • (X S (L i).z (adj 1 (L i).t) r * …) = … • (L i).c (dim (L i).t - 1 - r) j • (X S (L i).z (adj 1 (L i).t) r * T (m + (L i).d (dim (L i).t - 1 - r) j))
    module

/-! ## The multiplication table -/

def simple (z t l : ℕ) : Leg ℕ := ⟨z, t, fun _ => 1, fun _ _ => 1, fun r _ => expo t r l⟩
def prodLeg (z k a b : ℕ) : Leg (ℕ × ℕ) := ⟨z, kindT k, nTerms k, termC k, fun r j => (stepA k r j a, stepB k r j b)⟩

lemma app_simple (z t l) (F : ℕ → R) (m) :
    app S (simple z t l) F m = ∑ r ∈ range (dim t), X S z t r * F (m + expo t r l) := by simp [app_eq, simple]

lemma local_product (H : Facts) (z) {s t} (hs : s < 5) (ht : t < 5) (a b) (F : ℕ × ℕ → R) (m n) :
    ∑ p ∈ range (dim s), ∑ q ∈ range (dim t), star (X S z s p) * X S z t q * F (m + expo s p a, n + expo t q b) =
      ∑ o ∈ range (nOptions s t), app S (prodLeg z (kindOf s t o) a b) F (m, n) := by
  obtain ⟨-, h1, h2, h3, -⟩ := H
  --> h1 : ∀ s < 5, ∀ t < 5, ∀ o < nOptions s t, kindOf s t o < 32 ∧ kindA (kindOf s t o) = s ∧ kindB (kindOf s t o) = t
  --> h2 : ∀ s < 5, ∀ t < 5, ∀ p < dim s, ∀ q < dim t, ∀ a < 3, ∀ b < 3, ∑ c ∈ range 3, letter s p c a * letter t q c b = ∑ o ∈ range (nOptions s t), kindPart (kindOf s t o) p q a b
  --> h3 : ∀ k < 32, kindT k < 5 ∧ ∀ r < dim (kindT k), (plain k ≠ 1 ∨ nTerms k r = 1 ∧ termC k r 0 = 1) ∧ ∀ j < nTerms k r, termP k r j < dim (kindA k) ∧ termQ k r j < dim (kindB k) ∧ (chg (kindA k) (termP k r j) + chg (kindT k) r) % 32 = chg (kindB k) (termQ k r j)
  have key : ∀ x ∈ range (dim s) ×ˢ range (dim t), star (X S z s x.1) * X S z t x.2 =
      ∑ o ∈ range (nOptions s t), mat S z (kindPart (kindOf s t o) x.1 x.2) := by
    intro x hx
    --> x : ℕ × ℕ;  hx : x ∈ range (dim s) ×ˢ range (dim t)
    simp only [mem_product, mem_range] at hx
    --> hx : x.1 < dim s ∧ x.2 < dim t
    rw [X, X, mat_mul, ← map_sum, mat_apply, mat_apply]
    --> ⊢ ∑ a ∈ range 3, ∑ b ∈ range 3, (∑ c ∈ range 3, letter s x.1 c a * letter t x.2 c b) • E S z a b = ∑ a ∈ range 3, ∑ b ∈ range 3, (∑ x_1 ∈ range (nOptions s t), kindPart (kindOf s t x_1) x.1 x.2) a b • E S z a b
    refine sum_congr rfl fun a ha => sum_congr rfl fun b hb => ?_
    --> ha : a ∈ range 3;  hb : b ∈ range 3
    --> ⊢ (∑ c ∈ range 3, letter s x.1 c a * letter t x.2 c b) • E S z a b = (∑ x_1 ∈ range (nOptions s t), kindPart (kindOf s t x_1) x.1 x.2) a b • E S z a b
    rw [h2 s hs t ht _ hx.1 _ hx.2 a (mem_range.1 ha) b (mem_range.1 hb)]
    --> ⊢ (∑ o ∈ range (nOptions s t), kindPart (kindOf s t o) x.1 x.2 a b) • E S z a b = …
    simp only [Finset.sum_apply]
  have part : ∀ k p q, kindPart k p q = ∑ r ∈ range (dim (kindT k)), ∑ j ∈ range (nTerms k r),
      (if (termP k r j, termQ k r j) = (p, q) then termC k r j else 0) • letter (kindT k) r := by
    intro k p q; ext a b
    --> k p q : ℕ  ⊢ kindPart k p q a b = (∑ r ∈ range (dim (kindT k)), …) a b
    simp only [kindPart, Finset.sum_apply, Pi.smul_apply, smul_eq_mul, Prod.mk.injEq]
  rw [← sum_product', sum_congr rfl fun x hx => by rw [key x hx, sum_mul], sum_comm]
  --> ⊢ ∑ y ∈ range (nOptions s t), ∑ x ∈ range (dim s) ×ˢ range (dim t), (mat S z) (kindPart (kindOf s t y) x.1 x.2) * F (m + expo s x.1 a, n + expo t x.2 b) = …
  refine sum_congr rfl fun o ho => ?_
  --> o : ℕ;  ho : o ∈ range (nOptions s t)
  --> ⊢ ∑ x ∈ range (dim s) ×ˢ range (dim t), (mat S z) (kindPart (kindOf s t o) x.1 x.2) * … = …
  obtain ⟨hk, hA, hB⟩ := h1 s hs t ht o (mem_range.1 ho)
  --> hk : kindOf s t o < 32;  hA : kindA (kindOf s t o) = s;  hB : kindB (kindOf s t o) = t
  generalize kindOf s t o = k at hk hA hB
  --> k : ℕ;  hk : k < 32;  hA : kindA k = s;  hB : kindB k = t
  --> ⊢ ∑ x ∈ range (dim s) ×ˢ range (dim t), (mat S z) (kindPart k x.1 x.2) * … = app S (prodLeg z k a b) F (m, n)
  subst hA hB
  --> hs : kindA k < 5;  ht : kindB k < 5
  --> key : ∀ x ∈ range (dim (kindA k)) ×ˢ range (dim (kindB k)), star (X S z (kindA k) x.1) * X S z (kindB k) x.2 = ∑ o ∈ range (nOptions (kindA k) (kindB k)), (mat S z) (kindPart (kindOf (kindA k) (kindB k) o) x.1 x.2)
  --> ho : o ∈ range (nOptions (kindA k) (kindB k))
  --> ⊢ ∑ x ∈ range (dim (kindA k)) ×ˢ range (dim (kindB k)), (mat S z) (kindPart k x.1 x.2) * F (m + expo (kindA k) x.1 a, n + expo (kindB k) x.2 b) = app S (prodLeg z k a b) F (m, n)
  simp only [part, map_sum, map_smul, sum_mul, app_eq, prodLeg]
  --> ⊢ ∑ x ∈ …, ∑ x_1 ∈ range (dim (kindT k)), ∑ i ∈ range (nTerms k x_1), (if (termP k x_1 i, termQ k x_1 i) = (x.1, x.2) then termC k x_1 i else 0) • (mat S z) (letter (kindT k) x_1) * … = ∑ x ∈ range (dim (kindT k)), ∑ x_1 ∈ range (nTerms k x), termC k x x_1 • (X S z (kindT k) x * F ((m, n) + (stepA k x x_1 a, stepB k x x_1 b)))
  rw [sum_comm]
  --> ⊢ ∑ y ∈ range (dim (kindT k)), ∑ x ∈ …, ∑ i ∈ range (nTerms k y), (if (termP k y i, termQ k y i) = (x.1, x.2) then termC k y i else 0) • (mat S z) (letter (kindT k) y) * … = …
  refine sum_congr rfl fun r hr => ?_
  --> r : ℕ;  hr : r ∈ range (dim (kindT k))
  --> ⊢ ∑ x ∈ …, ∑ i ∈ range (nTerms k r), (if (termP k r i, termQ k r i) = (x.1, x.2) then termC k r i else 0) • (mat S z) (letter (kindT k) r) * … = ∑ x ∈ range (nTerms k r), termC k r x • (X S z (kindT k) r * F ((m, n) + (stepA k r x a, stepB k r x b)))
  rw [sum_comm]
  --> ⊢ ∑ y ∈ range (nTerms k r), ∑ x ∈ …, (if (termP k r y, termQ k r y) = (x.1, x.2) then termC k r y else 0) • (mat S z) (letter (kindT k) r) * … = …
  refine sum_congr rfl fun j hj => ?_
  --> j : ℕ;  hj : j ∈ range (nTerms k r)
  --> ⊢ ∑ x ∈ …, (if (termP k r j, termQ k r j) = (x.1, x.2) then termC k r j else 0) • (mat S z) (letter (kindT k) r) * … = termC k r j • (X S z (kindT k) r * F ((m, n) + (stepA k r j a, stepB k r j b)))
  obtain ⟨hp, hq, -⟩ := ((h3 k hk).2 r (mem_range.1 hr)).2 j (mem_range.1 hj)
  --> hp : termP k r j < dim (kindA k);  hq : termQ k r j < dim (kindB k)
  simp [hp, hq, X, stepA, stepB]

/-- `value` computes the coefficients of a product's monomials. -/
lemma term_value (H : Facts) (φ : R →⋆ₐ[ℝ] R) (p h : ℕ) (z kd a b : ℕ → ℕ) (n : ℕ) (q s : ℕ → ℕ) (ks la lb ts : ℕ) (m : ℕ × ℕ)
    (hts : ts < 8 ^ n) (hx : ∀ x < n, dig ks 32 x = kd (q x) ∧ dig la 8 x = a (q x) ∧ dig lb 8 x = b (q x) ∧
      dig ts 8 x = adj h (kindT (kd (q x))) ∧ ∀ r, φ (X S (z (q x)) (dig ts 8 x) r) = X S (s x) (dig ts 8 x) r) :
    φ (Term S (fun f => (prodLeg (z f) (kd f) (a f) (b f)).flip h) (fun m => leaf p m.1 m.2) (asc n q) m) =
      ∑ t ∈ range (monomials ts), value n p h ks la lb t m.1 m.2 • wd S s ts t := by
  induction n generalizing q s ks la lb ts m with
  | zero =>
    --> hts : ts < 8 ^ 0
    --> hx : ∀ x < 0, dig ks 32 x = kd (q x) ∧ dig la 8 x = a (q x) ∧ dig lb 8 x = b (q x) ∧ dig ts 8 x = adj h (kindT (kd (q x))) ∧ ∀ (r : ℕ), φ (X S (z (q x)) (dig ts 8 x) r) = X S (s x) (dig ts 8 x) r
    --> ⊢ φ (Term S … (fun m => leaf p m.1 m.2) (asc 0 q) m) = ∑ t ∈ range (monomials ts), value 0 p h ks la lb t m.1 m.2 • wd S s ts t
    obtain rfl : ts = 0 := by omega
    --> ⊢ … = ∑ t ∈ range (monomials 0), value 0 p h ks la lb t m.1 m.2 • wd S s 0 t
    rw [monomials_zero, sum_range_one, value]
    simp [asc, Term, wd_zero]
  | succ n ih =>
    --> hts : ts < 8 ^ (n + 1);  hx : ∀ x < n + 1, …
    --> ⊢ φ (Term S … (fun m => leaf p m.1 m.2) (asc (n + 1) q) m) = ∑ t ∈ range (monomials ts), value (n + 1) p h ks la lb t m.1 m.2 • wd S s ts t
    have ih := fun m => ih (fun x => q (x + 1)) (fun x => s (x + 1)) (ks / 32) (la / 8) (lb / 8) (ts / 8) m (by omega)
      fun x h => by simpa only [dig_succ] using hx (x + 1) (by omega)
    --> ih : ∀ (m : ℕ × ℕ), φ (Term S (fun f => Leg.flip h (prodLeg (z f) (kd f) (a f) (b f))) (fun m => leaf p m.1 m.2) (asc n fun x => q (x + 1)) m) = ∑ t ∈ range (monomials (ts / 8)), value n p h (ks / 32) (la / 8) (lb / 8) t m.1 m.2 • wd S (fun x => s (x + 1)) (ts / 8) t
    have h0 := hx 0 (by omega)
    --> h0 : dig ks 32 0 = kd (q 0) ∧ dig la 8 0 = a (q 0) ∧ dig lb 8 0 = b (q 0) ∧ dig ts 8 0 = adj h (kindT (kd (q 0))) ∧ ∀ (r : ℕ), φ (X S (z (q 0)) (dig ts 8 0) r) = X S (s 0) (dig ts 8 0) r
    simp only [dig_zero] at h0
    --> h0 : ks % 32 = kd (q 0) ∧ la % 8 = a (q 0) ∧ lb % 8 = b (q 0) ∧ ts % 8 = adj h (kindT (kd (q 0))) ∧ ∀ (r : ℕ), φ (X S (z (q 0)) (ts % 8) r) = X S (s 0) (ts % 8) r
    obtain ⟨h1, h2, h3, h4, h5⟩ := h0
    --> h1 : ks % 32 = kd (q 0);  h2 : la % 8 = a (q 0);  h3 : lb % 8 = b (q 0)
    --> h4 : ts % 8 = adj h (kindT (kd (q 0)))
    --> h5 : ∀ (r : ℕ), φ (X S (z (q 0)) (ts % 8) r) = X S (s 0) (ts % 8) r
    rw [← h1] at h4
    --> h4 : ts % 8 = adj h (kindT (ks % 32))
    obtain ⟨k5, hk⟩ := H.2.2.2.1 (ks % 32) (Nat.mod_lt _ (by omega))
    --> k5 : kindT (ks % 32) < 5
    --> hk : ∀ r < dim (kindT (ks % 32)), (plain (ks % 32) ≠ 1 ∨ nTerms (ks % 32) r = 1 ∧ termC (ks % 32) r 0 = 1) ∧ ∀ j < nTerms (ks % 32) r, termP (ks % 32) r j < dim (kindA (ks % 32)) ∧ termQ (ks % 32) r j < dim (kindB (ks % 32)) ∧ (chg (kindA (ks % 32)) (termP (ks % 32) r j) + chg (kindT (ks % 32)) r) % 32 = chg (kindB (ks % 32)) (termQ (ks % 32) r j)
    have hd : dim (kindT (ks % 32)) = dim (ts % 8) := by rw [h4, dim_adj _ k5]
    have : asc (n + 1) q = q 0 :: asc n fun x => q (x + 1) := by simp [asc, List.range_succ_eq_map]
    rw [this, Term]
    --> ⊢ φ (app S (Leg.flip h (prodLeg (z (q 0)) (kd (q 0)) (a (q 0)) (b (q 0)))) (Term S … (fun m => leaf p m.1 m.2) (asc n fun x => q (x + 1))) m) = …
    generalize Term (ι := ℕ × ℕ) S _ _ (asc n fun x => q (x + 1)) = T at ih ⊢
    --> T : ℕ × ℕ → R;  ih : ∀ (m : ℕ × ℕ), φ (T m) = …  ⊢ φ (app S … T m) = …
    simp only [app_eq, Leg.flip, prodLeg, ← h1, ← h2, ← h3, ← h4, map_sum, map_smul, map_mul, h5, ih]
    rw [monomials_step ts, sum_mul_range, sum_comm]
    refine sum_congr rfl fun r hr => ?_
    --> r : ℕ;  hr : r ∈ range (dim (ts % 8))  ⊢ (long)
    simp only [mul_sum, smul_sum]
    rw [sum_comm]
    refine sum_congr rfl fun u _ => ?_
    --> u : ℕ;  x✝ : u ∈ range (monomials (ts / 8))  ⊢ (long)
    rw [wd_step S s, value.eq_1 (n + 1)]
    simp only [hd, split_mod hr, split_div hr, Nat.add_one_ne_zero, if_false, Nat.add_sub_cancel, mul_smul_comm, smul_smul,
      ← sum_smul, Prod.fst_add, Prod.snd_add]
    congr 1
    split_ifs with hp
    --> hp : plain (ks % 32) = 1  ⊢ (long)
    · have := (hk (turn h (kindT (ks % 32)) r) (by rw [mem_range] at hr; unfold turn; split_ifs <;> omega)).1.resolve_left (by simpa)
      --> this : nTerms (ks % 32) (turn h (kindT (ks % 32)) r) = 1 ∧ termC (ks % 32) (turn h (kindT (ks % 32)) r) 0 = 1
      --> ⊢ (long)
      simp [this.1, this.2]
    --> hp : ¬plain (ks % 32) = 1  ⊢ (long)
    · rfl

/-- Only monomials that conserve the spin along z occur. -/
lemma value_charge (H : Facts) (p h n ks la lb ts t a b : ℕ) (hts : ts < 8 ^ n)
    (hx : ∀ x < n, dig ts 8 x = adj h (kindT (dig ks 32 x))) (hv : value n p h ks la lb t a b ≠ 0) :
    (h = 0 → (b + charge ts t) % 32 = a % 32) ∧ (h ≠ 0 → (a + charge ts t) % 32 = b % 32) := by
  induction n generalizing ks la lb ts t a b with
  | zero =>
    --> hts : ts < 8 ^ 0;  hx : ∀ x < 0, dig ts 8 x = adj h (kindT (dig ks 32 x))
    --> hv : value 0 p h ks la lb t a b ≠ 0
    obtain rfl : ts = 0 := by omega
    --> ⊢ (h = 0 → (b + charge 0 t) % 32 = a % 32) ∧ (h ≠ 0 → (a + charge 0 t) % 32 = b % 32)
    rw [value] at hv
    have : a % 32 = b % 32 := by by_contra h; /-> hx : ∀ x < 0, dig 0 8 x = adj h✝ (kindT (dig ks 32 x));  h : ¬a % 32 = b % 32  ⊢ False -/ simp [leaf, h] at hv
    simp [charge_zero, this]
  | succ n ih =>
    --> ih : ∀ (ks la lb ts t a b : ℕ), ts < 8 ^ n → (∀ x < n, dig ts 8 x = adj h (kindT (dig ks 32 x))) → value n p h ks la lb t a b ≠ 0 → (h = 0 → (b + charge ts t) % 32 = a % 32) ∧ (h ≠ 0 → (a + charge ts t) % 32 = b % 32)
    --> hts : ts < 8 ^ (n + 1);  hx : ∀ x < n + 1, dig ts 8 x = adj h (kindT (dig ks 32 x))
    --> hv : value (n + 1) p h ks la lb t a b ≠ 0
    have h0 := hx 0 (by omega)
    --> h0 : dig ts 8 0 = adj h (kindT (dig ks 32 0))
    simp only [dig_zero] at h0
    --> h0 : ts % 8 = adj h (kindT (ks % 32))
    obtain ⟨k5, hk⟩ := H.2.2.2.1 (ks % 32) (Nat.mod_lt _ (by omega))
    --> k5 : kindT (ks % 32) < 5
    --> hk : ∀ r < dim (kindT (ks % 32)), (plain (ks % 32) ≠ 1 ∨ nTerms (ks % 32) r = 1 ∧ termC (ks % 32) r 0 = 1) ∧ ∀ j < nTerms (ks % 32) r, termP (ks % 32) r j < dim (kindA (ks % 32)) ∧ termQ (ks % 32) r j < dim (kindB (ks % 32)) ∧ (chg (kindA (ks % 32)) (termP (ks % 32) r j) + chg (kindT (ks % 32)) r) % 32 = chg (kindB (ks % 32)) (termQ (ks % 32) r j)
    rw [value] at hv
    simp only [Nat.add_one_ne_zero, if_false, Nat.add_sub_cancel] at hv
    rw [charge_step, h0, dim_adj _ k5]
    --> ⊢ (h = 0 → (b + (chg (adj h (kindT (ks % 32))) (t % dim (kindT (ks % 32))) + charge (ts / 8) (t / dim (kindT (ks % 32))))) % 32 = a % 32) ∧ (h ≠ 0 → (a + (chg (adj h (kindT (ks % 32))) (t % dim (kindT (ks % 32))) + charge (ts / 8) (t / dim (kindT (ks % 32))))) % 32 = b % 32)
    generalize ks % 32 = k at *
    --> k : ℕ;  h0 : ts % 8 = adj h (kindT k);  k5 : kindT k < 5
    --> hk : ∀ r < dim (kindT k), (plain k ≠ 1 ∨ nTerms k r = 1 ∧ termC k r 0 = 1) ∧ ∀ j < nTerms k r, termP k r j < dim (kindA k) ∧ termQ k r j < dim (kindB k) ∧ (chg (kindA k) (termP k r j) + chg (kindT k) r) % 32 = chg (kindB k) (termQ k r j)
    --> ⊢ (h = 0 → (b + (chg (adj h (kindT k)) (t % dim (kindT k)) + charge (ts / 8) (t / dim (kindT k)))) % 32 = a % 32) ∧ (h ≠ 0 → (a + (chg (adj h (kindT k)) (t % dim (kindT k)) + charge (ts / 8) (t / dim (kindT k)))) % 32 = b % 32)
    have hr := Nat.mod_lt t (dim_pos (kindT k))
    --> hr : t % dim (kindT k) < dim (kindT k)
    generalize t % dim (kindT k) = r at hr hv ⊢
    --> r : ℕ;  hr : r < dim (kindT k)
    --> hv : (if plain k = 1 then value n p h (ks / 32) (la / 8) (lb / 8) (t / dim (kindT k)) (a + stepA k (turn h (kindT k) r) 0 (la % 8)) (b + stepB k (turn h (kindT k) r) 0 (lb % 8)) else ∑ x ∈ range (nTerms k (turn h (kindT k) r)), termC k (turn h (kindT k) r) x * value n p h (ks / 32) (la / 8) (lb / 8) (t / dim (kindT k)) (a + stepA k (turn h (kindT k) r) x (la % 8)) (b + stepB k (turn h (kindT k) r) x (lb % 8))) ≠ 0
    --> ⊢ (h = 0 → (b + (chg (adj h (kindT k)) r + charge (ts / 8) (t / dim (kindT k)))) % 32 = a % 32) ∧ (h ≠ 0 → (a + (chg (adj h (kindT k)) r + charge (ts / 8) (t / dim (kindT k)))) % 32 = b % 32)
    generalize t / dim (kindT k) = u at hv ⊢
    --> u : ℕ
    --> hv : (if plain k = 1 then value n p h (ks / 32) (la / 8) (lb / 8) u … … else ∑ x ∈ …, termC k (turn h (kindT k) r) x * value n p h (ks / 32) (la / 8) (lb / 8) u … …) ≠ 0
    --> ⊢ (h = 0 → (b + (chg (adj h (kindT k)) r + charge (ts / 8) u)) % 32 = a % 32) ∧ (h ≠ 0 → (a + (chg (adj h (kindT k)) r + charge (ts / 8) u)) % 32 = b % 32)
    obtain ⟨h1, h2⟩ := hk (turn h (kindT k) r) (by unfold turn; /-> ⊢ (if h = 0 then r else dim (kindT k) - 1 - r) < dim (kindT k) -/ split_ifs <;> omega)
    --> h1 : plain k ≠ 1 ∨ nTerms k (turn h (kindT k) r) = 1 ∧ termC k (turn h (kindT k) r) 0 = 1
    --> h2 : ∀ j < nTerms k (turn h (kindT k) r), termP k (turn h (kindT k) r) j < dim (kindA k) ∧ termQ k (turn h (kindT k) r) j < dim (kindB k) ∧ (chg (kindA k) (termP k (turn h (kindT k) r) j) + chg (kindT k) (turn h (kindT k) r)) % 32 = chg (kindB k) (termQ k (turn h (kindT k) r) j)
    obtain ⟨j, hj, hne⟩ : ∃ j < nTerms k (turn h (kindT k) r), value n p h (ks / 32) (la / 8) (lb / 8) u
        (a + stepA k (turn h (kindT k) r) j (la % 8)) (b + stepB k (turn h (kindT k) r) j (lb % 8)) ≠ 0 := by
      split_ifs at hv with hp
      --> hp : plain k = 1
      --> hv : value n p h (ks / 32) (la / 8) (lb / 8) u (a + stepA k (turn h (kindT k) r) 0 (la % 8)) (b + stepB k (turn h (kindT k) r) 0 (lb % 8)) ≠ 0
      · exact ⟨0, by rw [(h1.resolve_left (by simpa)).1]; omega, hv⟩
      --> hp : ¬plain k = 1
      --> hv : ∑ x ∈ range (nTerms k (turn h (kindT k) r)), termC k (turn h (kindT k) r) x * value n p h (ks / 32) (la / 8) (lb / 8) u (a + stepA k (turn h (kindT k) r) x (la % 8)) (b + stepB k (turn h (kindT k) r) x (lb % 8)) ≠ 0
      · obtain ⟨j, hj, hne⟩ := exists_ne_zero_of_sum_ne_zero hv
        --> j : ℕ;  hj : j ∈ range (nTerms k (turn h (kindT k) r))
        --> hne : termC k (turn h (kindT k) r) j * value n p h (ks / 32) (la / 8) (lb / 8) u (a + stepA k (turn h (kindT k) r) j (la % 8)) (b + stepB k (turn h (kindT k) r) j (lb % 8)) ≠ 0
        exact ⟨j, mem_range.1 hj, right_ne_zero_of_mul hne⟩
    have h3 := ih _ _ _ (ts / 8) _ _ _ (by omega) (fun x h => by simpa only [dig_succ] using hx (x + 1) (by omega)) hne
    --> h3 : (h = 0 → (b + stepB k (turn h (kindT k) r) j (lb % 8) + charge (ts / 8) u) % 32 = (a + stepA k (turn h (kindT k) r) j (la % 8)) % 32) ∧ (h ≠ 0 → (a + stepA k (turn h (kindT k) r) j (la % 8) + charge (ts / 8) u) % 32 = (b + stepB k (turn h (kindT k) r) j (lb % 8)) % 32)
    have h4 := (h2 j hj).2.2
    --> h4 : (chg (kindA k) (termP k (turn h (kindT k) r) j) + chg (kindT k) (turn h (kindT k) r)) % 32 = chg (kindB k) (termQ k (turn h (kindT k) r) j)
    simp only [stepA, stepB, expo] at h3
    constructor <;> intro hh
    --> hh : h = 0  ⊢ (b + (chg (adj h (kindT k)) r + charge (ts / 8) u)) % 32 = a % 32
    · have h5 := h3.1 hh
      --> h5 : (b + (1024 * (termQ k (turn h (kindT k) r) j * pw 3 (lb % 8)) + chg (kindB k) (termQ k (turn h (kindT k) r) j)) + charge (ts / 8) u) % 32 = (a + (1024 * (termP k (turn h (kindT k) r) j * pw 3 (la % 8)) + chg (kindA k) (termP k (turn h (kindT k) r) j))) % 32
      have : chg (adj h (kindT k)) r = chg (kindT k) (turn h (kindT k) r) := by simp [adj, turn, hh]
      clear * - h4 h5 this; omega
    --> hh : h ≠ 0  ⊢ (a + (chg (adj h (kindT k)) r + charge (ts / 8) u)) % 32 = b % 32
    · have h5 := h3.2 hh
      --> h5 : (a + (1024 * (termP k (turn h (kindT k) r) j * pw 3 (la % 8)) + chg (kindA k) (termP k (turn h (kindT k) r) j)) + charge (ts / 8) u) % 32 = (b + (1024 * (termQ k (turn h (kindT k) r) j * pw 3 (lb % 8)) + chg (kindB k) (termQ k (turn h (kindT k) r) j))) % 32
      have : (chg (adj h (kindT k)) r + chg (kindT k) (turn h (kindT k) r)) % 32 = 0 := by
        have : dim (kindT k) ≤ 3 := by unfold dim; /-> ⊢ kindT k / 2 + 1 ≤ 3 -/ omega
        simp only [chg, dim_adj _ k5, turn, if_neg hh]; clear * - this hr; /-> ⊢ ((dim (kindT k) + 31 - 2 * r) % 32 + (dim (kindT k) + 31 - 2 * (dim (kindT k) - 1 - r)) % 32) % 32 = 0 -/ omega
      clear * - h4 h5 this; omega

end
end TJ
/-! ## The sum of squares, and its expansion -/
namespace TJ
open Finset Numerics
attribute [local irreducible] Numerics.site Numerics.factor nBlk blkA blkB blkIndex Numerics.entry entU entV entS entW slots slot Numerics.leg fsite
  nCls members classOf placeOf ties itemP itemO itemG itemH itemD itemSlot itemK itemL Numerics.shape clsSite special
  neutral neutralIndex
noncomputable section

variable {R : Type} [Ring R] [StarRing R] [Algebra ℝ R] [StarModule ℝ R] (S : Setting R)

/-- Image `g` of orbit `a`, with the coefficients `u`. -/
def O (a g : ℕ) (u : ℕ → ℝ) : R :=
  Term S (fun i => simple (site a g i) (legType a i) i) u (List.range (Numerics.degree a)) 0

def sideLeg (p s f : ℕ) : Leg ℕ := simple (fsite p f) (ftype p s f) (Numerics.leg p s f)
def recLeg (p o f : ℕ) : Leg (ℕ × ℕ) := prodLeg (fsite p f) (fkind p o f) (Numerics.leg p 0 f) (Numerics.leg p 1 f)

lemma good_side (H : Facts) {p s} (hp : p < 8 * nBlk) (hs : s < 2) : Good (slots p) (sideLeg p s) := by
  obtain ⟨h1, h2⟩ := H.2.2.2.2.2.2.2.2.1 p hp
  --> h1 : ∀ f < slots p, fsite p f < 1024 ∧ ∀ e < f, fsite p e ≠ fsite p f
  --> h2 : ∀ s < 2, (∀ i < degree (orb p s), slot p s i < slots p ∧ leg p s (slot p s i) = i ∧ fsite p (slot p s i) = site (orb p s) (s * (p % 8)) i) ∧ ∀ f < slots p, ftype p s f < 5 ∧ (ftype p s f = 0 ∨ leg p s f < degree (orb p s) ∧ slot p s (leg p s f) = f)
  refine fun i hi => ⟨((h2 s hs).2 i hi).1, fun j hj hij => ⟨(h1 i hi).1, (h1 j hj).1, ?_⟩⟩
  --> i : ℕ;  hi : i < slots p;  j : ℕ;  hj : j < slots p;  hij : i ≠ j
  --> ⊢ (sideLeg p s i).z ≠ (sideLeg p s j).z
  rcases lt_or_gt_of_ne hij with h | h
  --> h : i < j
  exacts [(h1 j hj).2 i h, ((h1 i hi).2 j h).symm]

lemma fkind_eq (p o f) : fkind p o f =
    kindOf (ftype p 0 f) (ftype p 1 f) (o / options p f % nOptions (ftype p 0 f) (ftype p 1 f)) := by
  unfold fkind; /-> ⊢ kindOf (ftype p 0 f) (ftype p 1 f) (if o = 0 then 0 else o / options p f % …) = kindOf (ftype p 0 f) (ftype p 1 f) (o / options p f % nOptions (ftype p 0 f) (ftype p 1 f)) -/ split_ifs with h <;> simp [h]
lemma options_succ (p n) : options p (n + 1) = options p n * nOptions (ftype p 0 n) (ftype p 1 n) := prod_range_succ _ _
lemma options_dvd (p) {f n} (h : f < n) : options p f * nOptions (ftype p 0 f) (ftype p 1 f) ∣ options p n := by
  rw [← options_succ]; /-> ⊢ options p (f + 1) ∣ options p n -/ exact prod_dvd_prod_of_subset _ _ _ (range_mono h)

lemma good_rec (H : Facts) {p o} (hp : p < 8 * nBlk) (ho : o < records p) : Good (slots p) (recLeg p o) := by
  intro i hi
  --> i : ℕ;  hi : i < slots p
  --> ⊢ (recLeg p o i).t < 5 ∧ ∀ j < slots p, i ≠ j → Away (recLeg p o i).z (recLeg p o j).z
  obtain ⟨h0, h⟩ := good_side H hp (s := 0) (by omega) i hi
  --> h0 : (sideLeg p 0 i).t < 5;  h : ∀ j < slots p, i ≠ j → Away (sideLeg p 0 i).z (sideLeg p 0 j).z
  refine ⟨(H.2.2.2.1 _ ?_).1, h⟩
  --> ⊢ fkind p o i < 32
  rw [fkind_eq]
  --> ⊢ kindOf (ftype p 0 i) (ftype p 1 i) (o / options p i % nOptions (ftype p 0 i) (ftype p 1 i)) < 32
  refine (H.2.1 _ h0 _ (good_side H hp (s := 1) (by omega) i hi).1 _ (Nat.mod_lt _ ?_)).1
  --> ⊢ 0 < nOptions (sideLeg p 0 i).t (sideLeg p 1 i).t
  exact Nat.pos_of_dvd_of_pos (dvd_of_mul_left_dvd (options_dvd p hi)) (Nat.zero_lt_of_lt ho)

lemma merge (H : Facts) {p} (hp : p < 8 * nBlk) (u v : ℕ → ℝ) {n} (hn : n ≤ slots p) (a b : ℕ) :
    star (Term S (sideLeg p 0) u (down n) a) * Term S (sideLeg p 1) v (down n) b = (-1 : ℝ) ^ mergeSign p n •
      ∑ o ∈ range (options p n), Term S (recLeg p o) (fun m => u m.1 * v m.2) (down n) (a, b) := by
  induction n generalizing a b with
  --> hn : 0 ≤ slots p
  --> ⊢ star (Term S (sideLeg p 0) u (down 0) a) * Term S (sideLeg p 1) v (down 0) b = (-1) ^ mergeSign p 0 • ∑ o ∈ range (options p 0), Term S (recLeg p o) (fun m => u m.1 * v m.2) (down 0) (a, b)
  | zero => simp [down, Term, mergeSign, options, smul_smul, mul_comm]
  | succ n ih =>
    --> ih : n ≤ slots p → ∀ (a b : ℕ), star (Term S (sideLeg p 0) u (down n) a) * Term S (sideLeg p 1) v (down n) b = (-1) ^ mergeSign p n • ∑ o ∈ range (options p n), Term S (recLeg p o) (fun m => u m.1 * v m.2) (down n) (a, b)
    --> hn : n + 1 ≤ slots p
    --> ⊢ star (Term S (sideLeg p 0) u (down (n + 1)) a) * Term S (sideLeg p 1) v (down (n + 1)) b = (-1) ^ mergeSign p (n + 1) • ∑ o ∈ range (options p (n + 1)), Term S (recLeg p o) (fun m => u m.1 * v m.2) (down (n + 1)) (a, b)
    have ih := ih (by omega)
    --> ih : ∀ (a b : ℕ), star (Term S (sideLeg p 0) u (down n) a) * Term S (sideLeg p 1) v (down n) b = (-1) ^ mergeSign p n • ∑ o ∈ range (options p n), Term S (recLeg p o) (fun m => u m.1 * v m.2) (down n) (a, b)
    have g0 := good_side H hp (s := 0) (by omega)
    --> g0 : Good (slots p) (sideLeg p 0)
    have t0 : ftype p 0 n < 5 := (g0 n hn).1
    have t1 : ftype p 1 n < 5 := (good_side H hp (s := 1) (by omega) n hn).1
    have hl := loc_term S (P := Away (fsite p n)) (sideLeg p 0) u (l := down n) fun j hj => by
      --> j : ℕ;  hj : j ∈ down n  ⊢ (sideLeg p 0 j).t < 5 ∧ Away (fsite p n) (sideLeg p 0 j).z
      rw [mem_down] at hj; /-> hj : j < n -/ exact ⟨(g0 j (by omega)).1, (g0 n hn).2 j (by omega) (by omega)⟩
    --> hl : ∀ (m : ℕ), Loc S (Away (fsite p n)) (List.map (fun i => odd (sideLeg p 0 i).t) (down n)).sum (Term S (sideLeg p 0) u (down n) m)
    rw [sum_down] at hl
    --> hl : ∀ (m : ℕ), Loc S (Away (fsite p n)) (∑ i ∈ range n, odd (sideLeg p 0 i).t) (Term S (sideLeg p 0) u (down n) m)
    have hs : mergeSign p (n + 1) = mergeSign p n + (Numerics.odd (ftype p 0 n) + Numerics.odd (ftype p 1 n)) *
        ∑ i ∈ range n, Numerics.odd (sideLeg p 0 i).t := sum_range_succ _ _
    have key := local_product S H (fsite p n) t0 t1 (Numerics.leg p 0 n) (Numerics.leg p 1 n)
      (fun m => ∑ o ∈ range (options p n), Term S (recLeg p o) (fun m => u m.1 * v m.2) (down n) m) a b
    refine Eq.trans ?_ ((congrArg ((-1 : ℝ) ^ mergeSign p (n + 1) • ·) key).trans ?_)
    --> ⊢ … = (-1) ^ mergeSign p (n + 1) • ∑ p_1 ∈ range (dim (ftype p 0 n)), ∑ q ∈ range (dim (ftype p 1 n)), star (X S (fsite p n) (ftype p 0 n) p_1) * X S (fsite p n) (ftype p 1 n) q * ∑ o ∈ range (options p n), Term S (recLeg p o) (fun m => u m.1 * v m.2) (down n) (a + expo (ftype p 0 n) p_1 (leg p 0 n), b + expo (ftype p 1 n) q (leg p 1 n))
    · simp only [down, Term]
      --> ⊢ star (app S (sideLeg p 0 n) (Term S (sideLeg p 0) u (down n)) a) * app S (sideLeg p 1 n) (Term S (sideLeg p 1) v (down n)) b = …
      rw [sideLeg, sideLeg, app_simple, app_simple, star_sum, sum_mul_sum, smul_sum]
      refine sum_congr rfl fun x hx => ?_
      --> x : ℕ;  hx : x ∈ range (dim (ftype p 0 n))  ⊢ (long)
      rw [smul_sum]
      refine sum_congr rfl fun y hy => ?_
      --> y : ℕ;  hy : y ∈ range (dim (ftype p 1 n))  ⊢ (long)
      rw [star_mul, ← mul_assoc, mul_assoc (star _) (star _),
        ((here_X S _ t0 (mem_range.1 hx)).adjoint.mul (here_X S _ t1 (mem_range.1 hy))).comm (hl _).adjoint,
        smul_mul_assoc, mul_assoc, ih, mul_smul_comm, smul_smul, hs, pow_add, mul_comm ((-1 : ℝ) ^ mergeSign p n)]
    --> ⊢ (-1) ^ mergeSign p (n + 1) • ∑ o ∈ range (nOptions (ftype p 0 n) (ftype p 1 n)), app S (prodLeg (fsite p n) (kindOf (ftype p 0 n) (ftype p 1 n) o) (leg p 0 n) (leg p 1 n)) (fun m => ∑ o ∈ range (options p n), Term S (recLeg p o) (fun m => u m.1 * v m.2) (down n) m) (a, b) = …
    · rw [options_succ, sum_mul_range]
      --> ⊢ … = (-1) ^ mergeSign p (n + 1) • ∑ u_1 ∈ range (nOptions (ftype p 0 n) (ftype p 1 n)), ∑ r ∈ range (options p n), Term S (recLeg p (options p n * u_1 + r)) (fun m => u m.1 * v m.2) (down (n + 1)) (a, b)
      congr 1
      --> ⊢ ∑ o ∈ range (nOptions (ftype p 0 n) (ftype p 1 n)), app S (prodLeg (fsite p n) (kindOf (ftype p 0 n) (ftype p 1 n) o) (leg p 0 n) (leg p 1 n)) (fun m => ∑ o ∈ range (options p n), Term S (recLeg p o) (fun m => u m.1 * v m.2) (down n) m) (a, b) = ∑ u_1 ∈ range (nOptions (ftype p 0 n) (ftype p 1 n)), ∑ r ∈ range (options p n), Term S (recLeg p (options p n * u_1 + r)) (fun m => u m.1 * v m.2) (down (n + 1)) (a, b)
      refine sum_congr rfl fun j hj => ?_
      --> j : ℕ;  hj : j ∈ range (nOptions (ftype p 0 n) (ftype p 1 n))
      --> ⊢ app S (prodLeg (fsite p n) (kindOf (ftype p 0 n) (ftype p 1 n) j) (leg p 0 n) (leg p 1 n)) … (a, b) = ∑ r ∈ range (options p n), Term S (recLeg p (options p n * j + r)) (fun m => u m.1 * v m.2) (down (n + 1)) (a, b)
      simp only [app, mul_sum, smul_sum]
      rw [sum_comm]
      refine sum_congr rfl fun o ho => ?_
      --> o : ℕ;  ho : o ∈ range (options p n)  ⊢ (long)
      have h1 : fkind p (options p n * j + o) n = kindOf (ftype p 0 n) (ftype p 1 n) j := by
        rw [fkind_eq, split_div ho, Nat.mod_eq_of_lt (mem_range.1 hj)]
      have h2 := term_map S (L := recLeg p (options p n * j + o)) (L' := recLeg p o) (fun m => u m.1 * v m.2) id
        (l := down n) fun f hf => by
          --> f : ℕ;  hf : f ∈ down n  ⊢ recLeg p (options p n * j + o) (id f) = recLeg p o f
          obtain ⟨c, hc⟩ := options_dvd p (mem_down.1 hf)
          --> c : ℕ;  hc : options p n = options p f * nOptions (ftype p 0 f) (ftype p 1 f) * c
          have : 0 < options p f := Nat.pos_of_ne_zero fun h => by simp [hc, h] at ho
          simp only [recLeg, id, fkind_eq]
          --> ⊢ prodLeg (fsite p f) (kindOf (ftype p 0 f) (ftype p 1 f) ((options p n * j + o) / options p f % nOptions (ftype p 0 f) (ftype p 1 f))) (leg p 0 f) (leg p 1 f) = prodLeg (fsite p f) (kindOf (ftype p 0 f) (ftype p 1 f) (o / options p f % nOptions (ftype p 0 f) (ftype p 1 f))) (leg p 0 f) (leg p 1 f)
          rw [hc, mul_assoc, mul_assoc, Nat.mul_add_div this, Nat.mul_add_mod]
      --> h2 : Term S (recLeg p (options p n * j + o)) (fun m => u m.1 * v m.2) (List.map id (down n)) = Term S (recLeg p o) (fun m => u m.1 * v m.2) (down n)
      --> ⊢ (long)
      rw [List.map_id] at h2
      --> h2 : Term S (recLeg p (options p n * j + o)) (fun m => u m.1 * v m.2) (down n) = …  ⊢ (long)
      rw [down, Term, h2, recLeg, h1, app]

def recVal (p o : ℕ) : (ℕ × ℕ → ℝ) →ₗ[ℝ] ℝ :=
  (-1 : ℝ) ^ pairSign p • (S.ω ∘ₗ termMap S (recLeg p o) (down (slots p)) (0, 0))
lemma recVal_apply (p o f) : recVal S p o f = (-1 : ℝ) ^ pairSign p * S.ω (Term S (recLeg p o) f (down (slots p)) (0, 0)) := rfl
def pairVal (p : ℕ) : (ℕ × ℕ → ℝ) →ₗ[ℝ] ℝ := ∑ o ∈ range (records p), recVal S p o
def leafs (p : ℕ) (m : ℕ × ℕ) : ℝ := leaf p m.1 m.2

lemma side_eq (H : Facts) {p s} (hp : p < 8 * nBlk) (hs : s < 2) (u) :
    O S (orb p s) (s * (p % 8)) u = (-1 : ℝ) ^ sideSign p s • Term S (sideLeg p s) u (down (slots p)) 0 := by
  obtain ⟨h1, h2⟩ := (H.2.2.2.2.2.2.2.2.1 p hp).2 s hs
  --> h1 : ∀ i < degree (orb p s), slot p s i < slots p ∧ leg p s (slot p s i) = i ∧ fsite p (slot p s i) = site (orb p s) (s * (p % 8)) i
  --> h2 : ∀ f < slots p, ftype p s f < 5 ∧ (ftype p s f = 0 ∨ leg p s f < degree (orb p s) ∧ slot p s (leg p s f) = f)
  have h3 : sg (fun i => Numerics.odd (sideLeg p s i).t) 0 (asc (Numerics.degree (orb p s)) (slot p s)) = sideSign p s :=
    sg_asc _ (fun _ => odd_lt _) _ _ _
  rw [term_embed S (good_side H hp hs) u (fun i hi => (h1 i hi).1), h3, Pi.smul_apply, smul_smul, sign_sq, one_smul, asc, term_map, O]
  --> ⊢ ∀ i ∈ List.range (degree (orb p s)), sideLeg p s (slot p s i) = simple (site (orb p s) (s * (p % 8)) i) (legType (orb p s) i) i
  · intro i hi
    --> i : ℕ;  hi : i ∈ List.range (degree (orb p s))
    obtain ⟨-, a, b⟩ := h1 i (List.mem_range.1 hi)
    --> a : leg p s (slot p s i) = i;  b : fsite p (slot p s i) = site (orb p s) (s * (p % 8)) i
    rw [sideLeg, ftype, a, b]
  --> ⊢ ∀ i < degree (orb p s), ∀ j < degree (orb p s), slot p s i = slot p s j → i = j
  · intro i hi j hj h
    --> i : ℕ;  hi : i < degree (orb p s);  j : ℕ;  hj : j < degree (orb p s);  h : slot p s i = slot p s j
    rw [← (h1 i hi).2.1, h, (h1 j hj).2.1]
  --> ⊢ ∀ e < slots p, (∀ (F : ℕ → R), app S (sideLeg p s e) F = F) ∨ ∃ i < degree (orb p s), slot p s i = e
  · intro e he
    --> e : ℕ;  he : e < slots p
    refine (h2 e he).2.imp (fun h F => ?_) fun h => ⟨_, h⟩
    --> h : ftype p s e = 0;  F : ℕ → R  ⊢ app S (sideLeg p s e) F = F
    ext m; /-> m : ℕ  ⊢ app S (sideLeg p s e) F m = F m -/ simp [sideLeg, app_simple, h, dim, X0, expo, chg]

lemma pair_eq (H : Facts) {q g} (hq : q < nBlk) (hg : g ∈ range 8) (u v) :
    pairVal S (8 * q + g) (fun m => u m.1 * v m.2) = S.ω (star (O S (blkA q) 0 u) * O S (blkB q) g v) := by
  have hp : 8 * q + g < 8 * nBlk := by rw [mem_range] at hg; /-> hg : g < 8 -/ omega
  have h0 := side_eq S H hp (s := 0) (by omega) u
  --> h0 : O S (orb (8 * q + g) 0) (0 * ((8 * q + g) % 8)) u = (-1) ^ sideSign (8 * q + g) 0 • Term S (sideLeg (8 * q + g) 0) u (down (slots (8 * q + g))) 0
  have h1 := side_eq S H hp (s := 1) (by omega) v
  --> h1 : O S (orb (8 * q + g) 1) (1 * ((8 * q + g) % 8)) v = (-1) ^ sideSign (8 * q + g) 1 • Term S (sideLeg (8 * q + g) 1) v (down (slots (8 * q + g))) 0
  simp only [orb, split_div hg, split_mod hg, if_true, one_ne_zero, if_false, zero_mul, one_mul] at h0 h1
  --> h0 : O S (blkA q) 0 u = …;  h1 : O S (blkB q) g v = …
  rw [h0, h1, star_smul, smul_mul_smul_comm, merge S H hp u v le_rfl]
  --> ⊢ … = S.ω ((star ((-1) ^ sideSign (8 * q + g) 0) * (-1) ^ sideSign (8 * q + g) 1) • (-1) ^ mergeSign (8 * q + g) (slots (8 * q + g)) • ∑ o ∈ range (options (8 * q + g) (slots (8 * q + g))), Term S (recLeg (8 * q + g) o) (fun m => u m.1 * v m.2) (down (slots (8 * q + g))) (0, 0))
  simp only [pairVal, LinearMap.sum_apply, recVal_apply, map_smul, map_sum, smul_eq_mul, star_trivial, ← mul_sum, pairSign, records]
  ring

lemma item_facts (H : Facts) {c j} (hc : c < nCls) (hj : j < ties c * members c) {i} (hi : i = Numerics.first c + j) :
    itemH i < 2 ∧ shapeTypes (Numerics.shape c) < 8 ^ slots (itemP i) ∧ ∀ x < slots (itemP i),
      itemSlot i x < slots (itemP i) ∧ (∀ y < x, itemSlot i y ≠ itemSlot i x) ∧
      dig (itemK i) 32 x = fkind (itemP i) (itemO i) (itemSlot i x) ∧
      dig (itemL i 0) 8 x = Numerics.leg (itemP i) 0 (itemSlot i x) ∧ dig (itemL i 1) 8 x = Numerics.leg (itemP i) 1 (itemSlot i x) ∧
      dig (shapeTypes (Numerics.shape c)) 8 x = adj (itemH i) (kindT (fkind (itemP i) (itemO i) (itemSlot i x))) ∧
      (kindT (fkind (itemP i) (itemO i) (itemSlot i x)) = 0 ∨
        offset (itemG i) (fsite (itemP i) (itemSlot i x)) (clsSite c x) = itemD i) := by
  have key : ∀ {P : Prop} {_ : Decidable P}, (if P then 1 else 0 : ℕ) = 1 → P := by
    intro P _ h; by_contra hP; /-> P : Prop;  x✝ : Decidable P;  h : (if P then 1 else 0) = 1;  hP : ¬P  ⊢ False -/ simp [hP] at h
  --> key : ∀ {P : Prop} {x : Decidable P}, (if P then 1 else 0) = 1 → P
  have h := H.2.2.2.2.2.2.2.2.2.2.2.2.1 c hc j hj
  --> h : itemFits c (first c + j) = 1
  rw [← hi, itemFits] at h
  --> h : (if itemG i < 8 ∧ itemH i < 2 ∧ shapeTypes (shape c) < pw 8 (slots (itemP i)) ∧ ∀ x < slots (itemP i), slotFits c i x (itemSlot i x) (fkind (itemP i) (itemO i) (itemSlot i x)) = 1 then 1 else 0) = 1
  obtain ⟨-, h1, h2, h3⟩ := key h
  --> h1 : itemH i < 2;  h2 : shapeTypes (shape c) < pw 8 (slots (itemP i))
  --> h3 : ∀ x < slots (itemP i), slotFits c i x (itemSlot i x) (fkind (itemP i) (itemO i) (itemSlot i x)) = 1
  refine ⟨h1, h2, fun x hx => ?_⟩
  --> x : ℕ;  hx : x < slots (itemP i)
  have := h3 x hx
  --> this : slotFits c i x (itemSlot i x) (fkind (itemP i) (itemO i) (itemSlot i x)) = 1
  rw [slotFits] at this
  exact key this

def moment (c t : ℕ) : ℝ := S.ω (wd S (clsSite c) (shapeTypes (Numerics.shape c)) t)
def monos (c : ℕ) : Finset ℕ := range (monomials (shapeTypes (Numerics.shape c)))

lemma itemValue_eq (i t) : itemValue i t = (-1) ^ itemSign i * Numerics.unsigned i t := by
  rw [itemValue, neg_one_pow_eq_pow_mod_two]
  --> ⊢ (if itemSign i % 2 = 0 then unsigned i t else -unsigned i t) = (-1) ^ (itemSign i % 2) * unsigned i t
  rcases Nat.mod_two_eq_zero_or_one (itemSign i) with h | h <;> simp [h]

lemma item_eq (H : Facts) {c j} (hc : c < nCls) (hj : j < ties c * members c) {i} (hi : i = Numerics.first c + j)
    (hp : itemP i < 8 * nBlk) (ho : itemO i < records (itemP i)) :
    recVal S (itemP i) (itemO i) (leafs (itemP i)) = ∑ t ∈ monos c, itemValue i t * moment S c t := by
  obtain ⟨h1, h2, h3⟩ := item_facts H hc hj hi
  --> h1 : itemH i < 2;  h2 : shapeTypes (shape c) < 8 ^ slots (itemP i)
  have good := good_rec H hp ho
  --> good : Good (slots (itemP i)) (recLeg (itemP i) (itemO i))
  have inj : ∀ x < slots (itemP i), ∀ y < slots (itemP i), itemSlot i x = itemSlot i y → x = y := by
    intro x hx y hy h
    --> x : ℕ;  hx : x < slots (itemP i);  y : ℕ;  hy : y < slots (itemP i);  h : itemSlot i x = itemSlot i y
    rcases lt_trichotomy x y with e | e | e
    --> e : x < y
    exacts [absurd h ((h3 y hy).2.1 x e), e, absurd h.symm ((h3 x hx).2.1 y e)]
  have surj : ∀ e < slots (itemP i), ∃ x < slots (itemP i), itemSlot i x = e := fun e he =>
    ((Set.finite_Iio _).injOn_iff_bijOn_of_mapsTo fun x hx => (h3 x hx).1).1 inj |>.2.2 he
  obtain ⟨φ, φ1, φ2⟩ := symm_X S (itemG i) (itemD i)
  --> φ : R →⋆ₐ[ℝ] R;  φ1 : ∀ (a : R), S.ω (φ a) = S.ω a
  --> φ2 : ∀ (z w : ℕ), offset (itemG i) z w = itemD i → ∀ (t p : ℕ), φ (X S z t p) = X S w t p
  have hv := term_value S H φ (itemP i) (itemH i) (fsite (itemP i)) (fkind (itemP i) (itemO i)) (Numerics.leg (itemP i) 0)
    (Numerics.leg (itemP i) 1) _ (itemSlot i) (clsSite c) (itemK i) (itemL i 0) (itemL i 1) _ (0, 0) h2 fun x hx => by
      --> x : ℕ;  hx : x < slots (itemP i)
      --> ⊢ dig (itemK i) 32 x = fkind (itemP i) (itemO i) (itemSlot i x) ∧ dig (itemL i 0) 8 x = leg (itemP i) 0 (itemSlot i x) ∧ dig (itemL i 1) 8 x = leg (itemP i) 1 (itemSlot i x) ∧ dig (shapeTypes (shape c)) 8 x = adj (itemH i) (kindT (fkind (itemP i) (itemO i) (itemSlot i x))) ∧ ∀ (r : ℕ), φ (X S (fsite (itemP i) (itemSlot i x)) (dig (shapeTypes (shape c)) 8 x) r) = X S (clsSite c x) (dig (shapeTypes (shape c)) 8 x) r
      obtain ⟨-, -, a, b, c, d, e⟩ := h3 x hx
      --> hc : c✝ < nCls;  hj : j < ties c✝ * members c✝;  hi : i = first c✝ + j
      --> h2 : shapeTypes (shape c✝) < 8 ^ slots (itemP i)
      --> a : dig (itemK i) 32 x = fkind (itemP i) (itemO i) (itemSlot i x)
      --> b : dig (itemL i 0) 8 x = leg (itemP i) 0 (itemSlot i x)
      --> c : dig (itemL i 1) 8 x = leg (itemP i) 1 (itemSlot i x)
      --> d : dig (shapeTypes (shape c✝)) 8 x = adj (itemH i) (kindT (fkind (itemP i) (itemO i) (itemSlot i x)))
      --> e : kindT (fkind (itemP i) (itemO i) (itemSlot i x)) = 0 ∨ offset (itemG i) (fsite (itemP i) (itemSlot i x)) (clsSite c✝ x) = itemD i
      --> ⊢ … ∧ … ∧ … ∧ dig (shapeTypes (shape c✝)) 8 x = … ∧ ∀ (r : ℕ), φ (X S (fsite (itemP i) (itemSlot i x)) (dig (shapeTypes (shape c✝)) 8 x) r) = X S (clsSite c✝ x) (dig (shapeTypes (shape c✝)) 8 x) r
      refine ⟨a, b, c, d, fun r => ?_⟩
      --> r : ℕ
      rcases e with e | e
      --> e : kindT (fkind (itemP i) (itemO i) (itemSlot i x)) = 0
      · simp [d, e, adj, Numerics.odd, X0]
      --> e : offset (itemG i) (fsite (itemP i) (itemSlot i x)) (clsSite c✝ x) = itemD i
      · exact φ2 _ _ e _ _
  --> hv : φ (Term S (fun f => Leg.flip (itemH i) (prodLeg (fsite (itemP i) f) (fkind (itemP i) (itemO i) f) (leg (itemP i) 0 f) (leg (itemP i) 1 f))) (fun m => leaf (itemP i) m.1 m.2) (asc (slots (itemP i)) (itemSlot i)) (0, 0)) = ∑ t ∈ range (monomials (shapeTypes (shape c))), value (slots (itemP i)) (itemP i) (itemH i) (itemK i) (itemL i 0) (itemL i 1) t (0, 0).1 (0, 0).2 • wd S (clsSite c) (shapeTypes (shape c)) t
  have hv : S.ω (Term S (fun f => (recLeg (itemP i) (itemO i) f).flip (itemH i)) (leafs (itemP i))
      (asc (slots (itemP i)) (itemSlot i)) (0, 0)) = ∑ t ∈ monos c, Numerics.unsigned i t * moment S c t := by
    have := congrArg S.ω hv
    simp only [φ1, map_sum, map_smul] at this
    --> this : S.ω (Term S (fun f => Leg.flip (itemH i) (prodLeg (fsite (itemP i) f) (fkind (itemP i) (itemO i) f) (leg (itemP i) 0 f) (leg (itemP i) 1 f))) (fun m => leaf (itemP i) m.1 m.2) (asc (slots (itemP i)) (itemSlot i)) (0, 0)) = ∑ x ∈ range (monomials (shapeTypes (shape c))), value (slots (itemP i)) (itemP i) (itemH i) (itemK i) (itemL i 0) (itemL i 1) x 0 0 • S.ω (wd S (clsSite c) (shapeTypes (shape c)) x)
    exact this
  have hs : itemSign i = pairSign (itemP i) +
      sg (fun f => Numerics.odd (recLeg (itemP i) (itemO i) f).t) (itemH i) (asc (slots (itemP i)) (itemSlot i)) := by
    rw [sg_asc _ fun _ => odd_lt _, itemSign, Nat.add_right_inj]
    refine sum_congr rfl fun x hx => ?_
    --> x : ℕ;  hx : x ∈ range (slots (itemP i))
    --> ⊢ (if odd (kindT (dig (itemK i) 32 x)) = 0 then 0 else ∑ y ∈ range x, odd (kindT (dig (itemK i) 32 y)) * ((if itemSlot i y < itemSlot i x then 1 else 0) + itemH i)) = if odd (recLeg (itemP i) (itemO i) (itemSlot i x)).t = 0 then 0 else ∑ y ∈ range x, odd (recLeg (itemP i) (itemO i) (itemSlot i y)).t * ((if itemSlot i y < itemSlot i x then 1 else 0) + itemH i)
    rw [mem_range] at hx
    --> hx : x < slots (itemP i)
    rw [(h3 x hx).2.2.1, sum_congr rfl fun y hy => by rw [(h3 y ((mem_range.1 hy).trans hx)).2.2.1]]
    --> ⊢ (if odd (kindT (fkind (itemP i) (itemO i) (itemSlot i x))) = 0 then 0 else ∑ y ∈ range x, odd (kindT (fkind (itemP i) (itemO i) (itemSlot i y))) * …) = …
    rfl
  simp only [itemValue_eq, mul_assoc, ← mul_sum]
  --> ⊢ … = (-1) ^ itemSign i * ∑ i_1 ∈ monos c, unsigned i i_1 * moment S c i_1
  rw [← hv, hs, pow_add, mul_assoc, recVal_apply,
    term_embed S good _ (fun x hx => (h3 x hx).1) inj fun e he => .inr (surj e he), Pi.smul_apply, map_smul, smul_eq_mul]
  refine congrArg _ ?_
  obtain h | h : itemH i = 0 ∨ itemH i = 1 := by omega
  · rw [h]; simp [Leg.flip, adj, turn]
  · rw [h, ← S.ω_star, star_term S good _ (l := asc (slots (itemP i)) (itemSlot i)) (by simpa [asc] using fun x hx => (h3 x hx).1)
      (List.nodup_range.map_on (by simpa using inj)), map_smul, smul_eq_mul, add_comm, pow_add, ← mul_assoc, ← mul_assoc, sign_sq, one_mul]

lemma sum_listed {α β : Type} {s : Finset α} {t : Finset β} (f : α → β) (g : β → α) (h : ∀ a ∈ s, f a ∈ t ∧ g (f a) = a)
    (hc : s.card = t.card) (F : β → ℝ) : ∑ b ∈ t, F b = ∑ a ∈ s, F (f a) := by
  classical
  have inj : Set.InjOn f s := fun a ha b hb e => by rw [← (h a ha).2, e, (h b hb).2]
  rw [← sum_image inj, eq_of_subset_of_card_le (image_subset_iff.2 fun a ha => (h a ha).1) (by rw [card_image_of_injOn inj, hc])]

lemma gather (H : Facts) : ∑ p ∈ range (8 * nBlk), pairVal S p (leafs p) =
    ∑ c ∈ range nCls, (∑ t ∈ monos c, gathered c t * moment S c t) / ties c := by
  obtain ⟨h1, h2, h3, -⟩ := H.2.2.2.2.2.2.2.2.2
  --> h1 : ∑ c ∈ range nCls, members c = ∑ p ∈ range (8 * nBlk), records p
  --> h3 : ∀ c < nCls, 0 < ties c ∧ shapeTypes (shape c) < pw 8 (shapeDegree (shape c)) ∧ ∀ x < shapeDegree (shape c), dig (shapeTypes (shape c)) 8 x < 5 ∧ clsSite c x < 1024 ∧ ∀ y < x, clsSite c y ≠ clsSite c x
  simp only [pairVal, LinearMap.sum_apply]
  --> ⊢ ∑ p ∈ range (8 * nBlk), ∑ d ∈ range (records p), (recVal S p d) (leafs p) = …
  rw [sum_sigma', sum_listed (s := (range nCls).sigma fun c => range (members c))
    (fun x => ⟨itemP (Numerics.first x.1 + ties x.1 * x.2), itemO (Numerics.first x.1 + ties x.1 * x.2)⟩)
    (fun y => ⟨classOf y.1 y.2, placeOf y.1 y.2⟩), sum_sigma]
  · refine sum_congr rfl fun c hc => ?_
    --> c : ℕ;  hc : c ∈ range nCls
    --> ⊢ ∑ s ∈ range (members c), (recVal S ⟨itemP (first ⟨c, s⟩.fst + ties ⟨c, s⟩.fst * ⟨c, s⟩.snd), itemO (first ⟨c, s⟩.fst + ties ⟨c, s⟩.fst * ⟨c, s⟩.snd)⟩.fst ⟨itemP (first ⟨c, s⟩.fst + ties ⟨c, s⟩.fst * ⟨c, s⟩.snd), itemO (first ⟨c, s⟩.fst + ties ⟨c, s⟩.fst * ⟨c, s⟩.snd)⟩.snd) (leafs ⟨itemP (first ⟨c, s⟩.fst + ties ⟨c, s⟩.fst * ⟨c, s⟩.snd), itemO (first ⟨c, s⟩.fst + ties ⟨c, s⟩.fst * ⟨c, s⟩.snd)⟩.fst) = …
    rw [mem_range] at hc
    --> hc : c < nCls
    simp only [gathered, sum_mul]
    --> ⊢ ∑ x ∈ range (members c), (recVal S (itemP (first c + ties c * x)) (itemO (first c + ties c * x))) (leafs (itemP (first c + ties c * x))) = (∑ t ∈ monos c, ∑ i ∈ range (ties c * members c), itemValue (first c + i) t * moment S c t) / ↑(ties c)
    rw [eq_div_iff (Nat.cast_ne_zero.2 (h3 c hc).1.ne'), sum_comm, sum_mul_range, sum_mul]
    --> ⊢ ∑ i ∈ range (members c), (recVal S (itemP (first c + ties c * i)) (itemO (first c + ties c * i))) (leafs (itemP (first c + ties c * i))) * ↑(ties c) = ∑ u ∈ range (members c), ∑ r ∈ range (ties c), ∑ x ∈ monos c, itemValue (first c + (ties c * u + r)) x * moment S c x
    refine sum_congr rfl fun j hj => ?_
    --> j : ℕ;  hj : j ∈ range (members c)
    --> ⊢ (recVal S (itemP (first c + ties c * j)) (itemO (first c + ties c * j))) (leafs (itemP (first c + ties c * j))) * ↑(ties c) = ∑ r ∈ range (ties c), ∑ x ∈ monos c, itemValue (first c + (ties c * j + r)) x * moment S c x
    rw [mem_range] at hj
    --> hj : j < members c
    obtain ⟨a, b, -, -, e⟩ := h2 c hc j hj
    --> a : itemP (first c + ties c * j) < 8 * nBlk
    --> b : itemO (first c + ties c * j) < records (itemP (first c + ties c * j))
    --> e : ∀ m < ties c, itemP (first c + (ties c * j + m)) = itemP (first c + ties c * j) ∧ itemO (first c + (ties c * j + m)) = itemO (first c + ties c * j)
    rw [sum_eq_card_nsmul, card_range, nsmul_eq_mul, mul_comm]
    --> ⊢ ∀ a ∈ range (ties c), ∑ x ∈ monos c, itemValue (first c + (ties c * j + a)) x * moment S c x = …
    intro m hm
    --> m : ℕ;  hm : m ∈ range (ties c)
    --> ⊢ ∑ x ∈ monos c, itemValue (first c + (ties c * j + m)) x * moment S c x = …
    rw [mem_range] at hm
    --> hm : m < ties c
    rw [← (e m hm).1] at a b ⊢
    --> b : itemO (first c + ties c * j) < records (itemP (first c + (ties c * j + m)))
    --> a : itemP (first c + (ties c * j + m)) < 8 * nBlk
    --> ⊢ … = (recVal S (itemP (first c + (ties c * j + m))) (itemO (first c + ties c * j))) (leafs (itemP (first c + (ties c * j + m))))
    rw [← (e m hm).2] at b ⊢
    --> b : itemO (first c + (ties c * j + m)) < records (itemP (first c + (ties c * j + m)))
    --> ⊢ … = (recVal S … (itemO (first c + (ties c * j + m)))) …
    exact (item_eq S H hc (by clear * - hj hm; nlinarith) rfl a b).symm
  · rintro ⟨c, j⟩ h
    --> c j : ℕ;  h : ⟨c, j⟩ ∈ (range nCls).sigma fun c => range (members c)  ⊢ (long)
    simp only [mem_sigma, mem_range] at h ⊢
    --> h : c < nCls ∧ j < members c
    --> ⊢ (itemP (first c + ties c * j) < 8 * nBlk ∧ itemO (first c + ties c * j) < records (itemP (first c + ties c * j))) ∧ ⟨classOf (itemP (first c + ties c * j)) (itemO (first c + ties c * j)), placeOf (itemP (first c + ties c * j)) (itemO (first c + ties c * j))⟩ = ⟨c, j⟩
    obtain ⟨a, b, c, d, -⟩ := h2 c h.1 j h.2
    --> h : c✝ < nCls ∧ j < members c✝;  a : itemP (first c✝ + ties c✝ * j) < 8 * nBlk
    --> b : itemO (first c✝ + ties c✝ * j) < records (itemP (first c✝ + ties c✝ * j))
    --> c : classOf (itemP (first c✝ + ties c✝ * j)) (itemO (first c✝ + ties c✝ * j)) = c✝
    --> d : placeOf (itemP (first c✝ + ties c✝ * j)) (itemO (first c✝ + ties c✝ * j)) = j
    --> ⊢ (itemP (first c✝ + ties c✝ * j) < 8 * nBlk ∧ itemO (first c✝ + ties c✝ * j) < records (itemP (first c✝ + ties c✝ * j))) ∧ ⟨classOf (itemP (first c✝ + ties c✝ * j)) (itemO (first c✝ + ties c✝ * j)), placeOf (itemP (first c✝ + ties c✝ * j)) (itemO (first c✝ + ties c✝ * j))⟩ = ⟨c✝, j⟩
    exact ⟨⟨a, b⟩, by rw [c, d]⟩
  --> ⊢ #((range nCls).sigma fun c => range (members c)) = #((range (8 * nBlk)).sigma fun p => range (records p))
  · simpa only [card_sigma, card_range] using h1

/-! ### The squares -/

def V (u c k : ℕ) : ℝ := Numerics.scale u * ((Numerics.factor u c k : ℝ) - 1073741824)
def uvec (a c k m : ℕ) (x : ℕ) : ℝ :=
  if x % 32 = m ∧ live (form a) (x / 1024) = 1 then
    ∑ i ∈ range (mult a), coef (form a) (x / 1024) i * V (Numerics.row a + i) c k else 0
/-- Orbit `a`'s part of an operator that is squared. -/
def Fop (a r k m i : ℕ) : R := ∑ g ∈ range 8, ∑ j ∈ range (repDim r), rho r g i j • O S a g (uvec a (r + j) k m)
def Pp (s a b : ℕ) : ℝ := ∑ m ∈ range 32, ∑ r ∈ range 5, ∑ k ∈ range (Numerics.rank s r), ∑ i ∈ range (repDim r),
  S.ω (star (Fop S a r k m i) * Fop S b r k m i)

lemma fop_eq (H : Facts) {a b r} (ha : a < nOrb) (hb : b < nOrb) (hab : secOf a = secOf b) (hr : r < 5) (k m) :
    ∑ i ∈ range (repDim r), S.ω (star (Fop S a r k m i) * Fop S b r k m i) =
    8 * ∑ g ∈ range 8, ∑ j ∈ range (repDim r), ∑ l ∈ range (repDim r),
      rho r g j l * S.ω (star (O S a 0 (uvec a (r + j) k m)) * O S b g (uvec b (r + l) k m)) := by
  obtain ⟨h1, h2, -⟩ := H.2.2.2.2
  --> h1 : ∀ g < 8, ∀ h < 8, times g 0 = g ∧ times g h < 8 ∧ times (inverse g) (times g h) = h ∧ ∀ r < 5, ∀ j < repDim r, ∀ l < repDim r, ∑ i ∈ range (repDim r), rho r g i j * rho r (times g h) i l = rho r h j l
  --> h2 : ∀ a < nOrb, secOf a < nSec ∧ ∀ g < 8, ∀ h < 8, ∀ i < degree a, offset g (site a h i) (site a (times g h) i) = shift (secOf a) g
  have e8 : ∀ x : ℝ, 8 * x = ∑ _g ∈ range 8, x := by simp
  simp only [Fop, star_sum, sum_mul_sum, map_sum, star_smul, star_trivial, smul_mul_smul_comm, map_smul, smul_eq_mul]
  --> ⊢ ∑ x ∈ range (repDim r), ∑ x_1 ∈ range 8, ∑ x_2 ∈ range 8, ∑ x_3 ∈ range (repDim r), ∑ x_4 ∈ range (repDim r), rho r x_1 x x_3 * rho r x_2 x x_4 * S.ω (star (O S a x_1 (uvec a (r + x_3) k m)) * O S b x_2 (uvec b (r + x_4) k m)) = …
  rw [sum_comm, e8]
  --> ⊢ ∑ y ∈ range 8, ∑ x ∈ range (repDim r), ∑ x_1 ∈ range 8, ∑ x_2 ∈ range (repDim r), ∑ x_3 ∈ range (repDim r), rho r y x x_2 * rho r x_1 x x_3 * S.ω (star (O S a y (uvec a (r + x_2) k m)) * O S b x_1 (uvec b (r + x_3) k m)) = ∑ _g ∈ range 8, …
  refine sum_congr rfl fun g hg => ?_
  --> g : ℕ;  hg : g ∈ range 8
  --> ⊢ ∑ x ∈ range (repDim r), ∑ x_1 ∈ range 8, ∑ x_2 ∈ range (repDim r), ∑ x_3 ∈ range (repDim r), rho r g x x_2 * rho r x_1 x x_3 * S.ω (star (O S a g (uvec a (r + x_2) k m)) * O S b x_1 (uvec b (r + x_3) k m)) = …
  rw [mem_range] at hg
  --> hg : g < 8
  obtain ⟨φ, φ1, φ2⟩ := symm_X S g (shift (secOf a) g)
  --> φ : R →⋆ₐ[ℝ] R;  φ1 : ∀ (a : R), S.ω (φ a) = S.ω a
  --> φ2 : ∀ (z w : ℕ), offset g z w = shift (secOf a) g → ∀ (t p : ℕ), φ (X S z t p) = X S w t p
  have hφ : ∀ c < nOrb, secOf a = secOf c → ∀ h < 8, ∀ u, φ (O S c h u) = O S c (times g h) u := by
    intro c hc e h hh u
    --> c : ℕ;  hc : c < nOrb;  e : secOf a = secOf c;  h : ℕ;  hh : h < 8;  u : ℕ → ℝ
    have : ∀ l : List ℕ, (∀ i ∈ l, i < Numerics.degree c) → ∀ x, φ (Term S (fun i => simple (site c h i) (legType c i) i) u l x) =
        Term S (fun i => simple (site c (times g h) i) (legType c i) i) u l x := by
      intro l hl
      --> l : List ℕ;  hl : ∀ i ∈ l, i < degree c
      induction l with
      --> hl : ∀ i ∈ [], i < degree c  ⊢ ∀ (x : ℕ), φ (Term S … u [] x) = Term S … u [] x
      | nil => simp [Term]
      | cons i l ih =>
        --> i : ℕ
        --> ih : (∀ i ∈ l, i < degree c) → ∀ (x : ℕ), φ (Term S (fun i => simple (site c h i) (legType c i) i) u l x) = Term S (fun i => simple (site c (times g h) i) (legType c i) i) u l x
        --> hl : ∀ i_1 ∈ i :: l, i_1 < degree c  ⊢ ∀ (x : ℕ), φ (Term S … u (i :: l) x) = Term S … u (i :: l) x
        simp [Term, app_simple, ih fun j hj => hl j (by simp [hj]), φ2 _ _ (e ▸ (h2 c hc).2 g hg h hh i (hl i (by simp)))]
    exact this _ (by simp) _
  rw [sum_comm, sum_listed (s := range 8) (times g) (times (Numerics.inverse g))
    (fun h hh => ⟨mem_range.2 (h1 g hg h (mem_range.1 hh)).2.1, (h1 g hg h (mem_range.1 hh)).2.2.1⟩) rfl]
  --> ⊢ ∑ a_1 ∈ range 8, ∑ x ∈ range (repDim r), ∑ x_1 ∈ range (repDim r), ∑ x_2 ∈ range (repDim r), rho r g x x_1 * rho r (times g a_1) x x_2 * S.ω (star (O S a g (uvec a (r + x_1) k m)) * O S b (times g a_1) (uvec b (r + x_2) k m)) = …
  refine sum_congr rfl fun h hh => ?_
  --> h : ℕ;  hh : h ∈ range 8
  --> ⊢ ∑ x ∈ range (repDim r), ∑ x_1 ∈ range (repDim r), ∑ x_2 ∈ range (repDim r), rho r g x x_1 * rho r (times g h) x x_2 * S.ω (… * O S b (times g h) (uvec b (r + x_2) k m)) = ∑ j ∈ range (repDim r), ∑ l ∈ range (repDim r), rho r h j l * S.ω (star (O S a 0 (uvec a (r + j) k m)) * O S b h (uvec b (r + l) k m))
  rw [mem_range] at hh
  --> hh : h < 8
  rw [sum_comm]
  --> ⊢ ∑ y ∈ range (repDim r), ∑ x ∈ range (repDim r), ∑ x_1 ∈ range (repDim r), rho r g x y * rho r (times g h) x x_1 * S.ω (star (O S a g (uvec a (r + y) k m)) * O S b (times g h) (uvec b (r + x_1) k m)) = …
  refine sum_congr rfl fun j hj => ?_
  --> j : ℕ;  hj : j ∈ range (repDim r)
  --> ⊢ ∑ x ∈ range (repDim r), ∑ x_1 ∈ range (repDim r), rho r g x j * rho r (times g h) x x_1 * S.ω (star (O S a g (uvec a (r + j) k m)) * …) = …
  rw [sum_comm]
  --> ⊢ ∑ y ∈ range (repDim r), ∑ x ∈ range (repDim r), rho r g x j * rho r (times g h) x y * S.ω (star (O S a g (uvec a (r + j) k m)) * O S b (times g h) (uvec b (r + y) k m)) = …
  refine sum_congr rfl fun l hl => ?_
  --> l : ℕ;  hl : l ∈ range (repDim r)
  --> ⊢ ∑ x ∈ range (repDim r), rho r g x j * rho r (times g h) x l * S.ω (star (O S a g (uvec a (r + j) k m)) * O S b (times g h) (uvec b (r + l) k m)) = …
  rw [← sum_mul, (h1 g hg h hh).2.2.2 r hr j (mem_range.1 hj) l (mem_range.1 hl), ← φ1 (star (O S a 0 _) * _), map_mul φ, map_star φ,
    hφ a ha rfl 0 (by omega), hφ b hb hab h hh, (h1 g hg h hh).1]

/-- The Fourier sum over the representations and the squares. -/
def Tr (s g : ℕ) (F : ℕ → ℕ → ℕ → ℝ) : ℝ := ∑ r ∈ range 5, ∑ k ∈ range (Numerics.rank s r),
  ∑ j ∈ range (repDim r), ∑ l ∈ range (repDim r), rho r g j l * F (r + j) (r + l) k
lemma mul_Tr (x s g F) : x * Tr s g F = Tr s g fun c d k => x * F c d k := by
  simp only [Tr, mul_sum, mul_left_comm x]
lemma sum_Tr (t : Finset ℕ) (s g) (F : ℕ → ℕ → ℕ → ℕ → ℝ) : ∑ i ∈ t, Tr s g (F i) = Tr s g fun c d k => ∑ i ∈ t, F i c d k := by
  simp only [Tr, mul_sum, sum_comm (s := t)]

lemma gram_eq (g e) : gram g e = 2 * entW e * Tr (entS e) g fun c d k => V (entU e) c k * V (entV e) d k := by
  have hg : ∀ a b : ℕ, (gap2 a b : ℝ) = ((a : ℝ) - b) ^ 2 := by
    intro a b; /-> a b : ℕ -/ rcases le_total a b with h | h <;> simp [gap2, h] <;> ring
  rw [gram, Tr, ← mul_assoc, mul_sum, mul_sum]
  --> ⊢ ∑ i ∈ range 5, ↑(entW e) * (scale (entU e) * scale (entV e)) * ∑ j ∈ range (repDim i), ∑ l ∈ range (repDim i), rho i g j l * (↑(length2 (entS e) (entU e) i j + length2 (entS e) (entV e) i l) - ↑(distance2 e i j l)) = ∑ i ∈ range 5, 2 * ↑(entW e) * ∑ k ∈ range (rank (entS e) i), ∑ j ∈ range (repDim i), ∑ l ∈ range (repDim i), rho i g j l * (V (entU e) (i + j) k * V (entV e) (i + l) k)
  refine sum_congr rfl fun r _ => ?_
  --> r : ℕ;  x✝ : r ∈ range 5
  --> ⊢ … * ∑ j ∈ range (repDim r), ∑ l ∈ range (repDim r), rho r g j l * (↑(length2 (entS e) (entU e) r j + length2 (entS e) (entV e) r l) - ↑(distance2 e r j l)) = 2 * ↑(entW e) * ∑ k ∈ range (rank (entS e) r), ∑ j ∈ range (repDim r), ∑ l ∈ range (repDim r), rho r g j l * (V (entU e) (r + j) k * V (entV e) (r + l) k)
  rw [sum_comm (s := range (Numerics.rank _ _)), mul_sum, mul_sum]
  --> ⊢ ∑ i ∈ range (repDim r), … * ∑ l ∈ range (repDim r), rho r g i l * (↑(length2 (entS e) (entU e) r i + length2 (entS e) (entV e) r l) - ↑(distance2 e r i l)) = ∑ i ∈ range (repDim r), 2 * ↑(entW e) * ∑ x ∈ range (rank (entS e) r), ∑ l ∈ range (repDim r), rho r g i l * (V (entU e) (r + i) x * V (entV e) (r + l) x)
  refine sum_congr rfl fun j hj => ?_
  --> j : ℕ;  hj : j ∈ range (repDim r)
  --> ⊢ … * ∑ l ∈ range (repDim r), rho r g j l * (↑(length2 (entS e) (entU e) r j + length2 (entS e) (entV e) r l) - ↑(distance2 e r j l)) = 2 * ↑(entW e) * ∑ x ∈ range (rank (entS e) r), ∑ l ∈ range (repDim r), rho r g j l * (V (entU e) (r + j) x * V (entV e) (r + l) x)
  rw [sum_comm, mul_sum, mul_sum]
  --> ⊢ ∑ i ∈ range (repDim r), … * (rho r g j i * (↑(length2 (entS e) (entU e) r j + length2 (entS e) (entV e) r i) - ↑(distance2 e r j i))) = ∑ i ∈ range (repDim r), 2 * ↑(entW e) * ∑ x ∈ range (rank (entS e) r), rho r g j i * (V (entU e) (r + j) x * V (entV e) (r + i) x)
  refine sum_congr rfl fun l hl => ?_
  --> l : ℕ;  hl : l ∈ range (repDim r)
  --> ⊢ … * (rho r g j l * (↑(length2 (entS e) (entU e) r j + length2 (entS e) (entV e) r l) - ↑(distance2 e r j l))) = 2 * ↑(entW e) * ∑ x ∈ range (rank (entS e) r), rho r g j l * (V (entU e) (r + j) x * V (entV e) (r + l) x)
  rw [distance2, if_pos ⟨mem_range.1 hj, mem_range.1 hl⟩]
  --> ⊢ … * (rho r g j l * (… - ↑(apart (entU e) (r + j) (entV e) (r + l) (rank (entS e) r)))) = …
  simp only [length2, apart, Nat.cast_add, Nat.cast_sum, hg, ← sum_add_distrib, ← sum_sub_distrib, mul_sum, V]
  --> ⊢ ∑ i ∈ range (rank (entS e) r), … * (rho r g j l * ((↑(factor (entU e) (r + j) i) - ↑1073741824) ^ 2 + (↑(factor (entV e) (r + l) i) - ↑1073741824) ^ 2 - (↑(factor (entU e) (r + j) i) - ↑(factor (entV e) (r + l) i)) ^ 2)) = ∑ i ∈ range (rank (entS e) r), 2 * ↑(entW e) * (rho r g j l * (scale (entU e) * (↑(factor (entU e) (r + j) i) - 1073741824) * (scale (entV e) * (↑(factor (entV e) (r + l) i) - 1073741824))))
  exact sum_congr rfl fun k _ => by push_cast; /-> k : ℕ;  x✝ : k ∈ range (rank (entS e) r)  ⊢ … * (rho r g j l * ((↑(factor (entU e) (r + j) k) - 1073741824) ^ 2 + (↑(factor (entV e) (r + l) k) - 1073741824) ^ 2 - (↑(factor (entU e) (r + j) k) - ↑(factor (entV e) (r + l) k)) ^ 2)) = 2 * ↑(entW e) * (rho r g j l * (scale (entU e) * (↑(factor (entU e) (r + j) k) - 1073741824) * (scale (entV e) * (↑(factor (entV e) (r + l) k) - 1073741824)))) -/ ring

lemma leaf_eq (H : Facts) {q g} (hq : q < nBlk) (hg : g ∈ range 8) (x y) : leaf (8 * q + g) x y =
    2 * (if blkA q = blkB q then 1 else 2) * ∑ m ∈ range 32,
      Tr (secOf (blkA q)) g fun c d k => uvec (blkA q) c k m x * uvec (blkB q) d k m y := by
  have h := (H.2.2.2.2.2.2.2.1 q hq).2.2.2.2
  --> h : ∀ i < mult (blkA q), ∀ j < mult (blkB q), entU (entry q i j) = row (blkA q) + i ∧ entV (entry q i j) = row (blkB q) + j ∧ entS (entry q i j) = secOf (blkA q) ∧ entW (entry q i j) = if blkA q = blkB q then 1 else 2
  rw [leaf, split_div hg, split_mod hg, sum_eq_single_of_mem (x % 32) (mem_range.2 (Nat.mod_lt _ (by omega)))
    fun m _ hm => by simp [uvec, hm.symm, Tr]]
  --> ⊢ (if x % 32 = y % 32 ∧ live (form (blkA q)) (x / 1024) = 1 ∧ live (form (blkB q)) (y / 1024) = 1 then contracted q g (x / 1024) (y / 1024) else 0) = … * Tr (secOf (blkA q)) g fun c d k => uvec (blkA q) c k (x % 32) x * uvec (blkB q) d k (x % 32) y
  by_cases hc : x % 32 = y % 32 ∧ live (form (blkA q)) (x / 1024) = 1 ∧ live (form (blkB q)) (y / 1024) = 1
  --> hc : x % 32 = y % 32 ∧ live (form (blkA q)) (x / 1024) = 1 ∧ live (form (blkB q)) (y / 1024) = 1
  · rw [if_pos hc]
    --> ⊢ contracted q g (x / 1024) (y / 1024) = (2 * if blkA q = blkB q then 1 else 2) * Tr (secOf (blkA q)) g fun c d k => uvec (blkA q) c k (x % 32) x * uvec (blkB q) d k (x % 32) y
    simp only [uvec, hc, and_self, if_true, sum_mul_sum, ← sum_Tr, contracted]
    --> ⊢ ∑ i ∈ range (mult (blkA q)), coef (form (blkA q)) (x / 1024) i * ∑ j ∈ range (mult (blkB q)), coef (form (blkB q)) (y / 1024) j * gram g (entry q i j) = … * ∑ x_1 ∈ range (mult (blkA q)), ∑ i ∈ range (mult (blkB q)), Tr (secOf (blkA q)) g fun c d k => coef (form (blkA q)) (x / 1024) x_1 * V (row (blkA q) + x_1) c k * (coef (form (blkB q)) (y / 1024) i * V (row (blkB q) + i) d k)
    simp only [mul_sum]
    --> ⊢ ∑ x_1 ∈ range (mult (blkA q)), ∑ i ∈ range (mult (blkB q)), coef (form (blkA q)) (x / 1024) x_1 * (coef (form (blkB q)) (y / 1024) i * gram g (entry q x_1 i)) = ∑ x_1 ∈ range (mult (blkA q)), ∑ i ∈ range (mult (blkB q)), … * …
    refine sum_congr rfl fun i hi => sum_congr rfl fun j hj => ?_
    --> i : ℕ;  hi : i ∈ range (mult (blkA q));  j : ℕ;  hj : j ∈ range (mult (blkB q))
    --> ⊢ coef (form (blkA q)) (x / 1024) i * (coef (form (blkB q)) (y / 1024) j * gram g (entry q i j)) = … * Tr (secOf (blkA q)) g fun c d k => coef (form (blkA q)) (x / 1024) i * V (row (blkA q) + i) c k * (coef (form (blkB q)) (y / 1024) j * V (row (blkB q) + j) d k)
    obtain ⟨a, b, c, d⟩ := h i (mem_range.1 hi) j (mem_range.1 hj)
    --> a : entU (entry q i j) = row (blkA q) + i;  b : entV (entry q i j) = row (blkB q) + j
    --> c : entS (entry q i j) = secOf (blkA q);  d : entW (entry q i j) = if blkA q = blkB q then 1 else 2
    rw [gram_eq, a, b, c, d]
    --> ⊢ coef (form (blkA q)) (x / 1024) i * (coef (form (blkB q)) (y / 1024) j * (2 * ↑(if blkA q = blkB q then 1 else 2) * Tr (secOf (blkA q)) g fun c d k => V (row (blkA q) + i) c k * V (row (blkB q) + j) d k)) = …
    simp only [mul_Tr]
    --> ⊢ (Tr (secOf (blkA q)) g fun c d k => coef (form (blkA q)) (x / 1024) i * (coef (form (blkB q)) (y / 1024) j * (… * (V (row (blkA q) + i) c k * V (row (blkB q) + j) d k)))) = Tr (secOf (blkA q)) g fun c d k => … * (… * …)
    refine congrArg _ ?_
    --> ⊢ (fun c d k => …) = …
    ext c d k; push_cast; /-> c d k : ℕ  ⊢ coef (form (blkA q)) (x / 1024) i * (coef (form (blkB q)) (y / 1024) j * (… * (V (row (blkA q) + i) c k * V (row (blkB q) + j) d k))) = (2 * if blkA q = blkB q then 1 else 2) * … -/ ring
  --> hc : ¬(x % 32 = y % 32 ∧ live (form (blkA q)) (x / 1024) = 1 ∧ live (form (blkB q)) (y / 1024) = 1)
  · rw [if_neg hc]
    --> ⊢ 0 = (2 * if blkA q = blkB q then 1 else 2) * Tr (secOf (blkA q)) g fun c d k => uvec (blkA q) c k (x % 32) x * uvec (blkB q) d k (x % 32) y
    have : ∀ c d k, uvec (blkA q) c k (x % 32) x * uvec (blkB q) d k (x % 32) y = 0 := by
      intro c d k; unfold uvec; split_ifs with a b
      --> c d k : ℕ;  a : x % 32 = x % 32 ∧ live (form (blkA q)) (x / 1024) = 1
      --> b : y % 32 = x % 32 ∧ live (form (blkB q)) (y / 1024) = 1
      --> ⊢ (∑ i ∈ range (mult (blkA q)), coef (form (blkA q)) (x / 1024) i * V (row (blkA q) + i) c k) * ∑ i ∈ range (mult (blkB q)), coef (form (blkB q)) (y / 1024) i * V (row (blkB q) + i) d k = 0
      · exact absurd ⟨b.1.symm, a.2, b.2⟩ hc
      --> c d k : ℕ;  a : x % 32 = x % 32 ∧ live (form (blkA q)) (x / 1024) = 1
      --> b : ¬(y % 32 = x % 32 ∧ live (form (blkB q)) (y / 1024) = 1)
      --> ⊢ (∑ i ∈ range (mult (blkA q)), coef (form (blkA q)) (x / 1024) i * V (row (blkA q) + i) c k) * 0 = 0
      all_goals simp
    simp [this, Tr]

lemma block_eq (H : Facts) {q} (hq : q < nBlk) : 4 * ∑ g ∈ range 8, pairVal S (8 * q + g) (leafs (8 * q + g)) =
    (if blkA q = blkB q then 1 else 2) * Pp S (secOf (blkA q)) (blkA q) (blkB q) := by
  obtain ⟨ha, hb, hab, -⟩ := H.2.2.2.2.2.2.2.1 q hq
  --> ha : blkA q < nOrb;  hb : blkB q ≤ blkA q;  hab : secOf (blkA q) = secOf (blkB q)
  have h1 : ∀ g ∈ range 8, leafs (8 * q + g) = (2 * (if blkA q = blkB q then 1 else 2) : ℝ) •
      ∑ m ∈ range 32, ∑ r ∈ range 5, ∑ k ∈ range (Numerics.rank (secOf (blkA q)) r), ∑ j ∈ range (repDim r), ∑ l ∈ range (repDim r),
        rho r g j l • fun x : ℕ × ℕ => uvec (blkA q) (r + j) k m x.1 * uvec (blkB q) (r + l) k m x.2 := by
    intro g hg; ext x
    --> g : ℕ;  hg : g ∈ range 8;  x : ℕ × ℕ  ⊢ leafs (8 * q + g) x = (… • …) x
    simp only [leafs, leaf_eq H hq hg, Tr, Pi.smul_apply, Finset.sum_apply, smul_eq_mul]
  generalize (if blkA q = blkB q then 1 else 2 : ℝ) = w at h1
  --> w : ℝ;  h1 : ∀ g ∈ range 8, leafs (8 * q + g) = (2 * w) • …
  --> ⊢ 4 * ∑ g ∈ range 8, (pairVal S (8 * q + g)) (leafs (8 * q + g)) = w * Pp S (secOf (blkA q)) (blkA q) (blkB q)
  have h2 := fun g hg => congrArg (pairVal S (8 * q + g)) (h1 g hg)
  --> h2 : ∀ g ∈ range 8, (pairVal S (8 * q + g)) (leafs (8 * q + g)) = (pairVal S (8 * q + g)) ((2 * w) • ∑ m ∈ range 32, ∑ r ∈ range 5, ∑ k ∈ range (rank (secOf (blkA q)) r), ∑ j ∈ range (repDim r), ∑ l ∈ range (repDim r), rho r g j l • fun x => uvec (blkA q) (r + j) k m x.1 * uvec (blkB q) (r + l) k m x.2)
  simp +contextual only [map_smul, map_sum, pair_eq S H hq, smul_eq_mul] at h2
  --> h2 : ∀ g ∈ range 8, … = 2 * w * ∑ x ∈ range 32, ∑ x_1 ∈ range 5, ∑ x_2 ∈ range (rank (secOf (blkA q)) x_1), ∑ x_3 ∈ range (repDim x_1), ∑ x_4 ∈ range (repDim x_1), rho x_1 g x_3 x_4 * S.ω (star (O S (blkA q) 0 (uvec (blkA q) (x_1 + x_3) x_2 x)) * O S (blkB q) g (uvec (blkB q) (x_1 + x_4) x_2 x))
  rw [sum_congr rfl h2, ← mul_sum, show ∀ x : ℝ, 4 * (2 * w * x) = w * (8 * x) from fun x => by ring, Pp, sum_comm, mul_sum]
  refine congrArg _ (sum_congr rfl fun m _ => ?_)
  --> m : ℕ;  x✝ : m ∈ range 32
  --> ⊢ 8 * ∑ x ∈ range 8, ∑ x_1 ∈ range 5, ∑ x_2 ∈ range (rank (secOf (blkA q)) x_1), ∑ x_3 ∈ range (repDim x_1), ∑ x_4 ∈ range (repDim x_1), rho x_1 x x_3 x_4 * S.ω (star (O S (blkA q) 0 (uvec (blkA q) (x_1 + x_3) x_2 m)) * O S (blkB q) x (uvec (blkB q) (x_1 + x_4) x_2 m)) = ∑ r ∈ range 5, ∑ k ∈ range (rank (secOf (blkA q)) r), ∑ i ∈ range (repDim r), S.ω (star (Fop S (blkA q) r k m i) * Fop S (blkB q) r k m i)
  rw [sum_comm, mul_sum]
  --> ⊢ ∑ i ∈ range 5, 8 * ∑ x ∈ range 8, ∑ x_1 ∈ range (rank (secOf (blkA q)) i), ∑ x_2 ∈ range (repDim i), ∑ x_3 ∈ range (repDim i), rho i x x_2 x_3 * S.ω (star (O S (blkA q) 0 (uvec (blkA q) (i + x_2) x_1 m)) * O S (blkB q) x (uvec (blkB q) (i + x_3) x_1 m)) = …
  refine sum_congr rfl fun r hr => ?_
  --> r : ℕ;  hr : r ∈ range 5
  --> ⊢ 8 * ∑ x ∈ range 8, ∑ x_1 ∈ range (rank (secOf (blkA q)) r), ∑ x_2 ∈ range (repDim r), ∑ x_3 ∈ range (repDim r), rho r x x_2 x_3 * S.ω (star (O S (blkA q) 0 (uvec (blkA q) (r + x_2) x_1 m)) * O S (blkB q) x (uvec (blkB q) (r + x_3) x_1 m)) = …
  rw [sum_comm, mul_sum]
  --> ⊢ ∑ i ∈ range (rank (secOf (blkA q)) r), 8 * ∑ x ∈ range 8, ∑ x_1 ∈ range (repDim r), ∑ x_2 ∈ range (repDim r), rho r x x_1 x_2 * S.ω (star (O S (blkA q) 0 (uvec (blkA q) (r + x_1) i m)) * O S (blkB q) x (uvec (blkB q) (r + x_2) i m)) = …
  exact sum_congr rfl fun k _ => (fop_eq S H ha (hb.trans_lt ha) hab (mem_range.1 hr) k m).symm

lemma squares (H : Facts) : 0 ≤ ∑ p ∈ range (8 * nBlk), pairVal S p (leafs p) := by
  obtain ⟨h1, h2, h3, -⟩ := H.2.2.2.2.2
  --> h1 : ∀ a < nOrb, secOf a < nSec ∧ ∀ g < 8, ∀ h < 8, ∀ i < degree a, offset g (site a h i) (site a (times g h) i) = shift (secOf a) g
  --> h2 : nBlk = ∑ a ∈ range nOrb, ∑ b ∈ range nOrb, if b ≤ a ∧ secOf a = secOf b then 1 else 0
  --> h3 : ∀ q < nBlk, blkA q < nOrb ∧ blkB q ≤ blkA q ∧ secOf (blkA q) = secOf (blkB q) ∧ blkIndex (blkA q) (blkB q) = q ∧ ∀ i < mult (blkA q), ∀ j < mult (blkB q), entU (entry q i j) = row (blkA q) + i ∧ entV (entry q i j) = row (blkB q) + j ∧ entS (entry q i j) = secOf (blkA q) ∧ entW (entry q i j) = if blkA q = blkB q then 1 else 2
  let Q := fun a b => if secOf a = secOf b then Pp S (secOf a) a b else 0
  have symm : ∀ a b, Q a b = Q b a := by
    intro a b
    --> a b : ℕ
    have : ∀ x y : R, S.ω (star x * y) = S.ω (star y * x) := fun x y => by rw [← S.ω_star]; /-> x y : R  ⊢ S.ω (star (star x * y)) = S.ω (star y * x) -/ simp
    by_cases h : secOf a = secOf b
    --> h : secOf a = secOf b
    · simp only [Q, h, if_true, Pp, this (Fop S a _ _ _ _)]
    --> h : ¬secOf a = secOf b
    · simp [Q, h, Ne.symm h]
  have pos : 0 ≤ ∑ a ∈ range nOrb, ∑ b ∈ range nOrb, Q a b := by
    have : ∀ s (t : Finset ℕ), 0 ≤ ∑ a ∈ t, ∑ b ∈ t, Pp S s a b := by
      intro s t
      --> s : ℕ;  t : Finset ℕ
      simp only [Pp, sum_comm (s := t) (t := range _)]
      --> ⊢ 0 ≤ ∑ x ∈ range 32, ∑ x_1 ∈ range 5, ∑ x_2 ∈ range (rank s x_1), ∑ y ∈ range (repDim x_1), ∑ x_3 ∈ t, ∑ x_4 ∈ t, S.ω (star (Fop S x_3 x_1 x_2 x y) * Fop S x_4 x_1 x_2 x y)
      refine sum_nonneg fun m _ => sum_nonneg fun r _ => sum_nonneg fun k _ => sum_nonneg fun i _ => ?_
      --> m : ℕ;  x✝³ : m ∈ range 32;  r : ℕ;  x✝² : r ∈ range 5;  k : ℕ;  x✝¹ : k ∈ range (rank s r);  i : ℕ
      --> x✝ : i ∈ range (repDim r)  ⊢ 0 ≤ ∑ x ∈ t, ∑ x_1 ∈ t, S.ω (star (Fop S x r k m i) * Fop S x_1 r k m i)
      simpa only [star_sum, sum_mul_sum, map_sum] using S.ω_pos (∑ a ∈ t, Fop S a r k m i)
    rw [← sum_fiberwise_of_maps_to (g := secOf) (t := range nSec) fun a ha => mem_range.2 (h1 a (mem_range.1 ha)).1]
    --> ⊢ 0 ≤ ∑ j ∈ range nSec, ∑ i ∈ range nOrb with secOf i = j, ∑ b ∈ range nOrb, Q i b
    refine sum_nonneg fun s _ => (this s _).trans_eq (sum_congr rfl fun a ha => ?_)
    --> s : ℕ;  x✝ : s ∈ range nSec;  a : ℕ;  ha : a ∈ {i ∈ range nOrb | secOf i = s}
    --> ⊢ ∑ b ∈ range nOrb with secOf b = s, Pp S s a b = ∑ b ∈ range nOrb, Q a b
    simp only [sum_filter, Q, (mem_filter.1 ha).2, eq_comm (a := s)]
  have e1 := sum_listed (s := range nBlk) (t := (range nOrb ×ˢ range nOrb).filter fun x => x.2 ≤ x.1 ∧ secOf x.1 = secOf x.2)
    (fun q => (blkA q, blkB q)) (fun x => blkIndex x.1 x.2) (fun q hq => by
      --> q : ℕ;  hq : q ∈ range nBlk
      --> ⊢ (blkA q, blkB q) ∈ {x ∈ range nOrb ×ˢ range nOrb | x.2 ≤ x.1 ∧ secOf x.1 = secOf x.2} ∧ blkIndex (blkA q, blkB q).1 (blkA q, blkB q).2 = q
      obtain ⟨a, b, c, d, -⟩ := h3 q (mem_range.1 hq)
      --> a : blkA q < nOrb;  b : blkB q ≤ blkA q;  c : secOf (blkA q) = secOf (blkB q)
      --> d : blkIndex (blkA q) (blkB q) = q
      simp only [mem_filter, mem_product, mem_range]
      --> ⊢ ((blkA q < nOrb ∧ blkB q < nOrb) ∧ blkB q ≤ blkA q ∧ secOf (blkA q) = secOf (blkB q)) ∧ blkIndex (blkA q) (blkB q) = q
      exact ⟨⟨⟨a, b.trans_lt a⟩, b, c⟩, d⟩) (by rw [card_range, card_filter, sum_product]; /-> ⊢ nBlk = ∑ x ∈ range nOrb, ∑ y ∈ range nOrb, if (x, y).2 ≤ (x, y).1 ∧ secOf (x, y).1 = secOf (x, y).2 then 1 else 0 -/ exact h2)
    fun x => (if x.1 = x.2 then 1 else 2) * Pp S (secOf x.1) x.1 x.2
  --> e1 : ∑ b ∈ range nOrb ×ˢ range nOrb with b.2 ≤ b.1 ∧ secOf b.1 = secOf b.2, (if b.1 = b.2 then 1 else 2) * Pp S (secOf b.1) b.1 b.2 = ∑ a ∈ range nBlk, (if (blkA a, blkB a).1 = (blkA a, blkB a).2 then 1 else 2) * Pp S (secOf (blkA a, blkB a).1) (blkA a, blkB a).1 (blkA a, blkB a).2
  have e2 : ∀ a b, (if b ≤ a ∧ secOf a = secOf b then (if a = b then 1 else 2) * Pp S (secOf a) a b else 0) =
      Q a b + ((if b < a then Q a b else 0) - (if a < b then Q b a else 0)) := by
    intro a b; rw [symm b a]; simp only [Q]; clear * -; /-> a b : ℕ  ⊢ … = (if secOf a = secOf b then Pp S (secOf a) a b else 0) + ((if b < a then if secOf a = secOf b then Pp S (secOf a) a b else 0 else 0) - if a < b then if secOf a = secOf b then Pp S (secOf a) a b else 0 else 0) -/ split_ifs <;> first | ring1 | omega
  simp only [sum_filter, sum_product, e2, sum_add_distrib, sum_sub_distrib] at e1
  --> e1 : ∑ x ∈ range nOrb, ∑ x_1 ∈ range nOrb, Q x x_1 + ((∑ x ∈ range nOrb, ∑ x_1 ∈ range nOrb, if x_1 < x then Q x x_1 else 0) - ∑ x ∈ range nOrb, ∑ x_1 ∈ range nOrb, if x < x_1 then Q x_1 x else 0) = ∑ x ∈ range nBlk, (if blkA x = blkB x then 1 else 2) * Pp S (secOf (blkA x)) (blkA x) (blkB x)
  rw [sum_comm (f := fun a b => if a < b then Q b a else 0), sub_self, add_zero,
    ← sum_congr rfl fun q hq => block_eq S H (mem_range.1 hq), ← mul_sum] at e1
  --> e1 : … = 4 * ∑ i ∈ range nBlk, ∑ g ∈ range 8, (pairVal S (8 * i + g)) (leafs (8 * i + g))
  rw [sum_mul_range]; /-> ⊢ 0 ≤ ∑ u ∈ range nBlk, ∑ r ∈ range 8, (pairVal S (8 * u + r)) (leafs (8 * u + r)) -/ linarith

/-! ### What is left -/

lemma types_step (ts : ℕ) (_ : ts ≠ 0) : monomials ts = dim (ts % 8) * monomials (ts / 8) := monomials_step ts
lemma charge_step' (ts t : ℕ) (_ : ts ≠ 0) :
    charge ts t = chg (ts % 8) (t % dim (ts % 8)) + charge (ts / 8) (t / dim (ts % 8)) := charge_step ts t
lemma wd_step' (s) (ts t : ℕ) (_ : ts ≠ 0) : wd S s ts t =
    X S (s 0) (ts % 8) (t % dim (ts % 8)) * wd S (fun x => s (x + 1)) (ts / 8) (t / dim (ts % 8)) := wd_step S s ts t

def target (c t : ℕ) : ℝ := ∑ k ∈ range 5, if special k = c then goal k t else 0

lemma excess_eq (H : Facts) (c t) : excess c t = gathered c t - ties c * target c t := by
  have h := H.2.2.2.2.2.2.2.2.2.2.2.2.2.1.2
  --> h : ∀ k < 5, special k < 7 ∧ shapeTypes (shape (special k)) = goalTypes k ∧ ∀ x < min k 2, clsSite (special k) x = 495 + x
  rw [excess, target]
  --> ⊢ (if c < 7 then gathered c t - ↑(ties c) * ∑ k ∈ range 5, if special k = c then goal k t else 0 else gathered c t) = gathered c t - ↑(ties c) * ∑ k ∈ range 5, if special k = c then goal k t else 0
  split_ifs with hc
  --> hc : c < 7  ⊢ (gathered c t - …) = …
  · rfl
  --> hc : ¬c < 7
  --> ⊢ gathered c t = gathered c t - ↑(ties c) * ∑ k ∈ range 5, if special k = c then goal k t else 0
  · rw [sum_eq_zero fun k hk => if_neg (by have := (h k (mem_range.1 hk)).1; omega)]; /-> ⊢ gathered c t = gathered c t - ↑(ties c) * 0 -/ simp

lemma excess_charged (H : Facts) {c t} (hc : c < nCls) (ht : ¬charge (shapeTypes (Numerics.shape c)) t % 32 = 0) : excess c t = 0 := by
  rw [excess_eq H, gathered, target, sum_eq_zero, sum_eq_zero]
  --> ⊢ 0 - ↑(ties c) * 0 = 0
  · simp
  --> ⊢ ∀ x ∈ range 5, (if special x = c then goal x t else 0) = 0
  · intro k hk
    --> k : ℕ;  hk : k ∈ range 5  ⊢ (if special k = c then goal k t else 0) = 0
    rw [mem_range] at hk
    --> hk : k < 5
    refine ite_eq_right_iff.2 fun e => ?_
    --> e : special k = c  ⊢ goal k t = 0
    rw [← e, (H.2.2.2.2.2.2.2.2.2.2.2.2.2.1.2 k hk).2.1] at ht
    --> ht : ¬charge (goalTypes k) t % 32 = 0
    clear e hc
    by_contra hg
    --> hg : ¬goal k t = 0  ⊢ False
    apply ht
    --> ⊢ charge (goalTypes k) t % 32 = 0
    obtain rfl | rfl | rfl | ⟨rfl, rfl | rfl⟩ | ⟨rfl, rfl | rfl | rfl⟩ :
        k = 0 ∨ k = 1 ∨ k = 2 ∨ (k = 3 ∧ (t = 1 ∨ t = 2)) ∨ (k = 4 ∧ (t = 2 ∨ t = 4 ∨ t = 6)) := by
      clear ht; unfold goal at hg; /-> hg : ¬(if k = 0 then constant else if k = 1 then potential else if k = 2 then -coupling / 2 else if k = 3 then if t = 1 ∨ t = 2 then 4 else 0 else if t = 2 ∨ t = 6 then coupling else if t = 4 then coupling / 2 else 0) = 0 -/ split_ifs at hg <;> first | omega | exact absurd rfl hg
    --> ⊢ charge (goalTypes 0) t % 32 = 0
    all_goals simp [goalTypes, charge_step', charge_zero, chg, dim, Nat.mod_one]
  --> ⊢ ∀ x ∈ range (ties c * members c), itemValue (first c + x) t = 0
  · intro j hj
    --> j : ℕ;  hj : j ∈ range (ties c * members c)  ⊢ itemValue (first c + j) t = 0
    obtain ⟨-, h2, h3⟩ := item_facts H hc (mem_range.1 hj) rfl
    --> h2 : shapeTypes (shape c) < 8 ^ slots (itemP (first c + j))
    rw [itemValue_eq]
    --> ⊢ (-1) ^ itemSign (first c + j) * unsigned (first c + j) t = 0
    refine mul_eq_zero_of_right _ (by_contra fun hv => ?_)
    --> hv : ¬unsigned (first c + j) t = 0  ⊢ False
    have := value_charge H _ _ _ _ _ _ _ _ _ _ h2 (fun x hx => by rw [(h3 x hx).2.2.2.2.2.1, (h3 x hx).2.2.1]) hv
    --> this : (itemH (first c + j) = 0 → (0 + charge (shapeTypes (shape c)) t) % 32 = 0 % 32) ∧ (itemH (first c + j) ≠ 0 → (0 + charge (shapeTypes (shape c)) t) % 32 = 0 % 32)
    clear * - this ht; omega

lemma class_le (H : Facts) (hh : ∀ z, S.ω (hole S z) ≤ holes) {c} (hc : c < nCls) :
    (∑ t ∈ monos c, gathered c t * moment S c t) / ties c ≤ ∑ t ∈ monos c, target c t * moment S c t + cost c := by
  obtain ⟨h1, -, -, h2, h3, -⟩ := H.2.2.2.2.2.2.2.2.2.2.2
  --> h1 : ∀ c < nCls, 0 < ties c ∧ shapeTypes (shape c) < pw 8 (shapeDegree (shape c)) ∧ ∀ x < shapeDegree (shape c), dig (shapeTypes (shape c)) 8 x < 5 ∧ clsSite c x < 1024 ∧ ∀ y < x, clsSite c y ≠ clsSite c x
  --> h2 : ∀ c < nCls, shape c < nShape
  --> h3 : ∀ s < nShape, ∀ j < neutrals s, neutral s j < monomials (shapeTypes s) ∧ neutralWeight s (neutral s j) ≠ 0 ∧ neutralIndex s (neutral s j) = j
  have hb := word_bound S H.1 hh (h1 c hc).2 (shapePlace (Numerics.shape c) 2) (shapePlace (Numerics.shape c) 3) (excess c)
  --> hb : ∑ t ∈ range (monomials (shapeTypes (shape c))), excess c t * S.ω (wd S (clsSite c) (shapeTypes (shape c)) t) ≤ (if Holed (shapeTypes (shape c)) (shapePlace (shape c) 2) 2 ∧ Holed (shapeTypes (shape c)) (shapePlace (shape c) 3) 3 then holes else 1) * √(∑ t ∈ range (monomials (shapeTypes (shape c))), ↑(weight (shapeTypes (shape c)) t) * excess c t ^ 2)
  have e := sum_listed (s := range (neutrals (Numerics.shape c))) (t := (monos c).filter fun t => neutralWeight (Numerics.shape c) t ≠ 0)
    (neutral (Numerics.shape c)) (neutralIndex (Numerics.shape c)) (fun j hj => by
      --> j : ℕ;  hj : j ∈ range (neutrals (shape c))
      --> ⊢ neutral (shape c) j ∈ {t ∈ monos c | neutralWeight (shape c) t ≠ 0} ∧ neutralIndex (shape c) (neutral (shape c) j) = j
      obtain ⟨a, b, d⟩ := h3 _ (h2 c hc) j (mem_range.1 hj)
      --> a : neutral (shape c) j < monomials (shapeTypes (shape c))
      --> b : neutralWeight (shape c) (neutral (shape c) j) ≠ 0
      --> d : neutralIndex (shape c) (neutral (shape c) j) = j
      exact ⟨mem_filter.2 ⟨mem_range.2 a, b⟩, d⟩) (by rw [card_range, card_filter, neutrals, monos])
    fun t => neutralWeight (Numerics.shape c) t * square (excess c t)
  --> e : ∑ b ∈ monos c with neutralWeight (shape c) b ≠ 0, ↑(neutralWeight (shape c) b) * square (excess c b) = ∑ a ∈ range (neutrals (shape c)), ↑(neutralWeight (shape c) (neutral (shape c) a)) * square (excess c (neutral (shape c) a))
  have tp : (0 : ℝ) < ties c := Nat.cast_pos.2 (h1 c hc).1
  have hb' : ∑ t ∈ monos c, excess c t * moment S c t ≤ cost c * ties c := by
    rw [cost, div_mul_cancel₀ _ tp.ne', ← e, sum_filter]
    --> ⊢ … ≤ (if (dig (shapeTypes (shape c)) 8 (shapePlace (shape c) 2) = 2 ∨ dig (shapeTypes (shape c)) 8 (shapePlace (shape c) 2) = 1 ∧ centre = 0) ∧ (dig (shapeTypes (shape c)) 8 (shapePlace (shape c) 3) = 3 ∨ dig (shapeTypes (shape c)) 8 (shapePlace (shape c) 3) = 1 ∧ centre = 0) then holes else 1) * √(∑ a ∈ monos c, if neutralWeight (shape c) a ≠ 0 then ↑(neutralWeight (shape c) a) * square (excess c a) else 0)
    refine hb.trans_eq (congrArg _ (congrArg _ (sum_congr rfl fun t _ => ?_)))
    --> t : ℕ;  x✝ : t ∈ monos c
    --> ⊢ ↑(weight (shapeTypes (shape c)) t) * excess c t ^ 2 = if neutralWeight (shape c) t ≠ 0 then ↑(neutralWeight (shape c) t) * square (excess c t) else 0
    by_cases ht : charge (shapeTypes (Numerics.shape c)) t % 32 = 0
    --> ht : charge (shapeTypes (shape c)) t % 32 = 0
    · rw [neutralWeight, if_pos ht, if_pos (weight_pos _ _).ne', square, sq]
    --> ht : ¬charge (shapeTypes (shape c)) t % 32 = 0
    · simp [excess_charged H hc ht, square]
  simp only [excess_eq H, sub_mul, sum_sub_distrib, mul_assoc, ← mul_sum] at hb'
  --> hb' : ∑ x ∈ monos c, gathered c x * moment S c x - ↑(ties c) * ∑ i ∈ monos c, target c i * moment S c i ≤ cost c * ↑(ties c)
  rw [div_le_iff₀ tp]; /-> ⊢ ∑ t ∈ monos c, gathered c t * moment S c t ≤ (∑ t ∈ monos c, target c t * moment S c t + cost c) * ↑(ties c) -/ linarith

lemma bond_eq (J : ℝ) {z w} (h : Away z w) : 2 * S.ω (bondOp J (S.c z) (S.c w)) =
    4 * (S.ω (X S z 3 1 * X S w 2 0) + S.ω (X S z 3 0 * X S w 2 1)) +
    J * (S.ω (X S z 4 2 * X S w 4 0) + S.ω (X S z 4 0 * X S w 4 2) + S.ω (X S z 4 1 * X S w 4 1) / 2 -
      S.ω ((1 - hole S z) * (1 - hole S w)) / 2) := by
  have h1 : ∀ σ τ ρ κ, star (S.c z σ * S.c w ρ) * (S.c z τ * S.c w κ) = star (S.c z σ) * S.c z τ * (star (S.c w ρ) * S.c w κ) := by
    intro σ τ ρ κ
    --> σ τ ρ κ : Fin 2
    rw [star_mul, ← mul_assoc, mul_assoc (star _) (star _), (loc_pair S (P := (· = z)) rfl σ τ).comm (Loc.cs ρ h)]
    --> ⊢ (-1) ^ (0 * 1) • (star (S.c z σ) * S.c z τ * star (S.c w ρ)) * S.c w κ = …
    simp [mul_assoc]
  have h2 : ∀ σ, S.ω (star (S.c z σ) * S.c w σ) = S.ω (star (S.c w σ) * S.c z σ) := fun σ => by rw [← S.ω_star]; /-> σ : Fin 2  ⊢ S.ω (star (star (S.c z σ) * S.c w σ)) = S.ω (star (S.c w σ) * S.c z σ) -/ simp
  simp only [bondOp, star_sub, mul_sub, sub_mul, h1, X20, X21, X30, X31, X40, X41, X42, hole, holeOp, S.antis z w h.1 h.2.1 h.2.2,
    Fin.sum_univ_two, mul_add, add_mul, mul_one, one_mul, smul_mul_assoc, mul_smul_comm, map_add, map_sub, map_neg, map_smul, h2, smul_eq_mul]
  ring

/-- The bound at the exact filling. -/
def level : ℝ := -Numerics.constant - coupling / 2 * square (1 - centre) +
  (coupling * (1 - centre) - potential) * (1 - centre - Numerics.density) - ∑ c ∈ range nCls, cost c

lemma claimed_lt (H : Facts) : claimed < level := H.2.2.2.2.2.2.2.2.2.2.2.2.2.2.2.2.1

theorem cluster_bound (H : Facts) (ν : ℝ) (hν : ∀ z, S.ω (hole S z) = 1 - ν) (hh : 1 - ν ≤ holes) :
    level + (coupling * (1 - centre) - potential) * (Numerics.density - ν) ≤ 2 * S.ω (bondOp coupling (S.c 495) (S.c 496)) := by
  have h0 := (squares S H).trans_eq (gather S H) |>.trans
    (sum_le_sum fun c hc => class_le S H (fun z => (hν z).trans_le hh) (mem_range.1 hc))
  --> h0 : 0 ≤ ∑ i ∈ range nCls, (∑ t ∈ monos i, target i t * moment S i t + cost i)
  obtain ⟨h7, h⟩ := H.2.2.2.2.2.2.2.2.2.2.2.2.2.1
  --> h7 : 7 ≤ nCls
  --> h : ∀ k < 5, special k < 7 ∧ shapeTypes (shape (special k)) = goalTypes k ∧ ∀ x < min k 2, clsSite (special k) x = 495 + x
  have h1 : ∑ c ∈ range nCls, ∑ t ∈ monos c, target c t * moment S c t =
      ∑ k ∈ range 5, ∑ t ∈ range (monomials (goalTypes k)), goal k t * S.ω (wd S (495 + ·) (goalTypes k) t) := by
    simp only [target, sum_mul, sum_comm (t := range 5)]
    --> ⊢ ∑ y ∈ range 5, ∑ x ∈ range nCls, ∑ x_1 ∈ monos x, (if special y = x then goal y x_1 else 0) * moment S x x_1 = …
    refine sum_congr rfl fun k hk => ?_
    --> k : ℕ;  hk : k ∈ range 5
    --> ⊢ ∑ x ∈ range nCls, ∑ x_1 ∈ monos x, (if special k = x then goal k x_1 else 0) * moment S x x_1 = …
    rw [mem_range] at hk
    --> hk : k < 5
    obtain ⟨a, b, d⟩ := h k hk
    --> a : special k < 7;  b : shapeTypes (shape (special k)) = goalTypes k
    --> d : ∀ x < min k 2, clsSite (special k) x = 495 + x
    rw [sum_eq_single_of_mem (special k) (mem_range.2 (by omega)) fun c _ hc => by simp [hc.symm]]
    --> ⊢ ∑ x ∈ monos (special k), (if special k = special k then goal k x else 0) * moment S (special k) x = …
    simp only [monos, moment, b, if_true]
    --> ⊢ ∑ x ∈ range (monomials (goalTypes k)), goal k x * S.ω (wd S (clsSite (special k)) (goalTypes k) x) = …
    generalize clsSite (special k) = s at d
    --> s : ℕ → ℕ;  d : ∀ x < min k 2, s x = 495 + x
    --> ⊢ ∑ x ∈ range (monomials (goalTypes k)), goal k x * S.ω (wd S s (goalTypes k) x) = …
    clear a b h h0
    refine sum_congr rfl fun t _ => congrArg _ (congrArg _ ?_)
    --> t : ℕ;  x✝ : t ∈ range (monomials (goalTypes k))
    --> ⊢ wd S s (goalTypes k) t = wd S (fun x => 495 + x) (goalTypes k) t
    interval_cases k <;> simp [goalTypes, wd_step', wd_zero, d]
  rw [sum_add_distrib, h1] at h0
  --> h0 : 0 ≤ ∑ k ∈ range 5, ∑ t ∈ range (monomials (goalTypes k)), goal k t * S.ω (wd S (fun x => 495 + x) (goalTypes k) t) + ∑ x ∈ range nCls, cost x
  rw [bond_eq S _ (by simp [Away]), level, square]
  --> ⊢ -constant - coupling / 2 * ((1 - centre) * (1 - centre)) + … * (1 - centre - density) - ∑ c ∈ range nCls, cost c + (coupling * (1 - centre) - potential) * (density - ν) ≤ 4 * (S.ω (X S 495 3 1 * X S 496 2 0) + S.ω (X S 495 3 0 * X S 496 2 1)) + coupling * (S.ω (X S 495 4 2 * X S 496 4 0) + S.ω (X S 495 4 0 * X S 496 4 2) + S.ω (X S 495 4 1 * X S 496 4 1) / 2 - S.ω ((1 - hole S 495) * (1 - hole S 496)) / 2)
  generalize ∑ c ∈ range nCls, cost c = total at h0 ⊢
  --> total : ℝ;  h0 : 0 ≤ … + total  ⊢ … - total + … ≤ …
  simp [sum_range_succ, goalTypes, types_step, monomials_zero, dim, goal, wd_step', wd_zero, X1, mul_sub, sub_mul, hν, S.ω_one] at h0
  simp only [mul_sub, sub_mul, mul_one, one_mul, map_sub, hν, S.ω_one]
  linarith

end
end TJ
/-! ## Electrons with no doubly occupied site -/
namespace TJ
open Finset Numerics
open scoped Matrix
noncomputable section

structure Electrons (Λ R : Type) [Ring R] [StarRing R] [Algebra ℝ R] [StarModule ℝ R] where
  c : Λ → Fin 2 → R
  ω : R →ₗ[ℝ] ℝ
  cc : ∀ z σ τ, c z σ * c z τ = 0
  ccs : ∀ z σ τ, c z σ * star (c z τ) = if σ = τ then holeOp (c z) else 0
  anti : ∀ z w σ τ, c z σ * c w τ = -(c w τ * c z σ)
  antis : ∀ z w, z ≠ w → ∀ σ τ, c z σ * star (c w τ) = -(star (c w τ) * c z σ)
  ω_star : ∀ a, ω (star a) = ω a
  ω_pos : ∀ a, 0 ≤ ω (star a * a)
  ω_one : ω 1 = 1

section Fock
variable {Λ : Type} [Fintype Λ] [LinearOrder Λ]

def jw (m : Λ × Fin 2) (s : Finset (Λ × Fin 2)) : ℝ := (-1) ^ (s.filter fun n => toLex n < toLex m).card

lemma jw_sq (m : Λ × Fin 2) (s) : jw m s * jw m s = 1 := sign_sq _
lemma jw_insert (m : Λ × Fin 2) {n s} (h : n ∉ s) : jw m (insert n s) = (if toLex n < toLex m then -1 else 1) * jw m s := by
  unfold jw
  rw [filter_insert]
  split_ifs
  · rw [card_insert_of_notMem (by simp [h])]; ring
  · ring
lemma jw_swap {m n : Λ × Fin 2} (h : m ≠ n) :
    (if toLex n < toLex m then -1 else 1 : ℝ) = -(if toLex m < toLex n then -1 else 1) := by
  rcases lt_or_gt_of_ne (toLex.injective.ne h) with h | h <;> simp [h, h.not_gt]

lemma ann_apply (x : Λ) (σ s t) : annihilate x σ s t = if (x, σ) ∉ s ∧ t = insert (x, σ) s then jw (x, σ) s else 0 := rfl

lemma ann_mul (x : Λ) (σ) (M : Operator Λ) (s t) :
    (annihilate x σ * M) s t = if (x, σ) ∈ s then 0 else jw (x, σ) s * M (insert (x, σ) s) t := by
  by_cases h : (x, σ) ∈ s <;> simp [Matrix.mul_apply, ann_apply, h]

lemma ann_apply' (x : Λ) (σ s t) : annihilate x σ s t = if (x, σ) ∈ t ∧ s = t.erase (x, σ) then jw (x, σ) s else 0 := by
  rw [ann_apply]
  --> ⊢ (if (x, σ) ∉ s ∧ t = insert (x, σ) s then jw (x, σ) s else 0) = …
  refine if_congr ⟨?_, ?_⟩ rfl rfl <;> rintro ⟨h, rfl⟩ <;> simp [h]

lemma cre_mul (x : Λ) (σ) (M : Operator Λ) (s t) :
    ((annihilate x σ)ᵀ * M) s t = if (x, σ) ∈ s then jw (x, σ) (s.erase (x, σ)) * M (s.erase (x, σ)) t else 0 := by
  by_cases h : (x, σ) ∈ s <;> simp [Matrix.mul_apply, ann_apply', h]

lemma ann_anti (x y : Λ) (σ τ) : annihilate x σ * annihilate y τ = -(annihilate y τ * annihilate x σ) := by
  ext s t
  --> s t : Finset (Λ × Fin 2)
  --> ⊢ (annihilate x σ * annihilate y τ) s t = (-(annihilate y τ * annihilate x σ)) s t
  simp only [Matrix.neg_apply, ann_mul, ann_apply]
  --> ⊢ (if (x, σ) ∈ s then 0 else jw (x, σ) s * if (y, τ) ∉ insert (x, σ) s ∧ t = insert (y, τ) (insert (x, σ) s) then jw (y, τ) (insert (x, σ) s) else 0) = -if (y, τ) ∈ s then 0 else jw (y, τ) s * if (x, σ) ∉ insert (y, τ) s ∧ t = insert (x, σ) (insert (y, τ) s) then jw (x, σ) (insert (y, τ) s) else 0
  generalize (x, σ) = m; generalize (y, τ) = n
  --> m n : Λ × Fin 2
  --> ⊢ (if m ∈ s then 0 else jw m s * if n ∉ insert m s ∧ t = insert n (insert m s) then jw n (insert m s) else 0) = -if n ∈ s then 0 else jw n s * if m ∉ insert n s ∧ t = insert m (insert n s) then jw m (insert n s) else 0
  by_cases hm : m ∈ s; /-> hm : m ∈ s -/ · simp [hm]
  --> hm : m ∉ s
  by_cases hn : n ∈ s; /-> hn : n ∈ s -/ · simp [hn]
  --> hn : n ∉ s
  by_cases h : m = n; /-> h : m = n -/ · simp [h]
  --> h : ¬m = n
  rw [jw_insert _ hm, jw_insert _ hn, jw_swap h, insert_comm]
  --> ⊢ (if m ∈ s then 0 else jw m s * if n ∉ insert m s ∧ t = insert m (insert n s) then (if toLex m < toLex n then -1 else 1) * jw n s else 0) = -if n ∈ s then 0 else jw n s * if … then (-if toLex m < toLex n then -1 else 1) * jw m s else 0
  generalize (if toLex m < toLex n then -1 else 1 : ℝ) = e
  --> e : ℝ
  --> ⊢ (if m ∈ s then 0 else jw m s * if … then e * jw n s else 0) = -if n ∈ s then 0 else jw n s * if … then -e * jw m s else 0
  by_cases ht : t = insert m (insert n s) <;> simp [hm, hn, h, Ne.symm h, ht]
  --> ht : t = insert m (insert n s)  ⊢ jw m s * (e * jw n s) = jw n s * (e * jw m s)
  ring

lemma ann_antis {x y : Λ} (hxy : x ≠ y) (σ τ) : annihilate x σ * (annihilate y τ)ᵀ = -((annihilate y τ)ᵀ * annihilate x σ) := by
  ext s t
  --> s t : Finset (Λ × Fin 2)
  --> ⊢ (annihilate x σ * (annihilate y τ)ᵀ) s t = (-((annihilate y τ)ᵀ * annihilate x σ)) s t
  rw [Matrix.neg_apply, ann_mul, cre_mul, Matrix.transpose_apply, ann_apply' y, ann_apply x]
  --> ⊢ (if (x, σ) ∈ s then 0 else jw (x, σ) s * if (y, τ) ∈ insert (x, σ) s ∧ t = (insert (x, σ) s).erase (y, τ) then jw (y, τ) t else 0) = -if (y, τ) ∈ s then jw (y, τ) (s.erase (y, τ)) * if (x, σ) ∉ s.erase (y, τ) ∧ t = insert (x, σ) (s.erase (y, τ)) then jw (x, σ) (s.erase (y, τ)) else 0 else 0
  have h : (x, σ) ≠ (y, τ) := by simp [hxy]
  generalize (x, σ) = m at h; generalize (y, τ) = n at h
  --> m n : Λ × Fin 2;  h : m ≠ n
  --> ⊢ (if m ∈ s then 0 else jw m s * if n ∈ insert m s ∧ t = (insert m s).erase n then jw n t else 0) = -if n ∈ s then jw n (s.erase n) * if m ∉ s.erase n ∧ t = insert m (s.erase n) then jw m (s.erase n) else 0 else 0
  by_cases hm : m ∈ s; · simp [hm, h]
  --> hm : m ∉ s
  by_cases hn : n ∈ s; swap; /-> hn : n ∉ s -/ · simp [hn, h.symm]
  --> hn : n ∈ s
  obtain ⟨u, hu, rfl⟩ : ∃ u, n ∉ u ∧ s = insert n u := ⟨s.erase n, by simp [hn]⟩
  --> ⊢ (if m ∈ insert n u then 0 else jw m (insert n u) * if n ∈ insert m (insert n u) ∧ t = (insert m (insert n u)).erase n then jw n t else 0) = -if n ∈ insert n u then jw n ((insert n u).erase n) * if m ∉ (insert n u).erase n ∧ t = insert m ((insert n u).erase n) then jw m ((insert n u).erase n) else 0 else 0
  have hm' : m ∉ u := fun e => hm (mem_insert_of_mem e)
  rw [erase_insert_of_ne h, erase_insert hu]
  --> ⊢ (if m ∈ insert n u then 0 else jw m (insert n u) * if n ∈ insert m (insert n u) ∧ t = insert m u then jw n t else 0) = -if n ∈ insert n u then jw n u * if m ∉ u ∧ t = insert m u then jw m u else 0 else 0
  by_cases ht : t = insert m u; swap; /-> ht : ¬t = insert m u -/ · simp [ht]
  --> ht : t = insert m u
  rw [ht, jw_insert _ hu, jw_insert _ hm', jw_swap h]
  --> ⊢ (if m ∈ insert n u then 0 else (-if toLex m < toLex n then -1 else 1) * jw m u * if n ∈ insert m (insert n u) ∧ insert m u = insert m u then (if toLex m < toLex n then -1 else 1) * jw n u else 0) = -if n ∈ insert n u then jw n u * if m ∉ u ∧ insert m u = insert m u then jw m u else 0 else 0
  split_ifs <;> first | ring1 | simp_all

lemma number_apply (x : Λ) (σ s t) : ((annihilate x σ)ᵀ * annihilate x σ) s t = if (x, σ) ∈ s ∧ t = s then 1 else 0 := by
  by_cases h : (x, σ) ∈ s <;> simp [cre_mul, ann_apply, h, jw_sq]

def Ok (s : Finset (Λ × Fin 2)) : Prop := ∀ x, (x, 0) ∈ s → (x, 1) ∉ s
instance : DecidablePred (Ok (Λ := Λ)) := Classical.decPred _
abbrev Conf (Λ : Type) [Fintype Λ] [LinearOrder Λ] := {s : Finset (Λ × Fin 2) // Ok s}

def res : Operator Λ →ₗ[ℝ] Matrix (Conf Λ) (Conf Λ) ℝ where
  toFun M := M.submatrix Subtype.val Subtype.val
  map_add' _ _ := rfl
  map_smul' _ _ := rfl
lemma res_apply (M : Operator Λ) (s t) : res M s t = M s.1 t.1 := rfl
lemma res_transpose (M : Operator Λ) : res Mᵀ = star (res M) := by ext; /-> i✝ j✝ : Conf Λ  ⊢ res Mᵀ i✝ j✝ = star (res M) i✝ j✝ -/ simp [res_apply]

lemma sum_conf (f : Finset (Λ × Fin 2) → ℝ) (h : ∀ s, ¬Ok s → f s = 0) : ∑ s, f s = ∑ s : Conf Λ, f s := by
  rw [← Fintype.sum_subtype_add_sum_subtype Ok f, add_eq_left]
  --> ⊢ ∑ i, f ↑i = 0
  exact sum_eq_zero fun s _ => h _ s.2

/-- `M` creates no doubly occupied site. -/
def Keeps (M : Operator Λ) : Prop := ∀ A, res (A * M) = res A * res M

lemma keeps_ann (x : Λ) (σ) : Keeps (annihilate x σ) := by
  intro A; ext s t
  --> A : Operator Λ;  s t : Conf Λ  ⊢ res (A * annihilate x σ) s t = (res A * res (annihilate x σ)) s t
  simp only [res_apply, Matrix.mul_apply]
  --> ⊢ ∑ j, A (↑s) j * annihilate x σ j ↑t = ∑ j, A ↑s ↑j * annihilate x σ ↑j ↑t
  refine sum_conf _ fun u hu => ?_
  --> u : Finset (Λ × Fin 2);  hu : ¬Ok u  ⊢ A (↑s) u * annihilate x σ u ↑t = 0
  rw [ann_apply, if_neg, mul_zero]
  --> ⊢ ¬((x, σ) ∉ u ∧ ↑t = insert (x, σ) u)
  exact fun h => hu fun y a b => t.2 y (h.2 ▸ mem_insert_of_mem a) (h.2 ▸ mem_insert_of_mem b)

lemma res_ann_mul (x : Λ) (σ) (M : Operator Λ) (s t) :
    (res (annihilate x σ) * res M) s t = if Ok (insert (x, σ) s.1) then (annihilate x σ * M) s.1 t.1 else 0 := by
  simp only [res_apply, Matrix.mul_apply]
  --> ⊢ ∑ j, annihilate x σ ↑s ↑j * M ↑j ↑t = if Ok (insert (x, σ) ↑s) then ∑ j, annihilate x σ (↑s) j * M j ↑t else 0
  split_ifs with h
  --> h : Ok (insert (x, σ) ↑s)
  --> ⊢ ∑ j, annihilate x σ ↑s ↑j * M ↑j ↑t = ∑ j, annihilate x σ (↑s) j * M j ↑t
  · exact (sum_conf (fun u => annihilate x σ s.1 u * M u t.1) fun u hu => by
      --> u : Finset (Λ × Fin 2);  hu : ¬Ok u  ⊢ annihilate x σ (↑s) u * M u ↑t = 0
      have : u ≠ insert (x, σ) s.1 := fun e => hu (e ▸ h)
      simp [ann_apply, this]).symm
  --> h : ¬Ok (insert (x, σ) ↑s)  ⊢ ∑ j, annihilate x σ ↑s ↑j * M ↑j ↑t = 0
  · refine sum_eq_zero fun u _ => ?_
    --> u : Conf Λ;  x✝ : u ∈ univ  ⊢ annihilate x σ ↑s ↑u * M ↑u ↑t = 0
    have : u.1 ≠ insert (x, σ) s.1 := fun e => h (e ▸ u.2)
    simp [ann_apply, this]

lemma ok_insert {s : Finset (Λ × Fin 2)} (hs : Ok s) (x σ) : Ok (insert (x, σ) s) ↔ (x, 1 - σ) ∉ s := by
  unfold Ok at *
  --> hs : ∀ (x : Λ), (x, 0) ∈ s → (x, 1) ∉ s
  --> ⊢ (∀ (x_1 : Λ), (x_1, 0) ∈ insert (x, σ) s → (x_1, 1) ∉ insert (x, σ) s) ↔ (x, 1 - σ) ∉ s
  fin_cases σ <;> simp <;> grind

def electrons (ψ : Conf Λ → ℝ) (h : ψ ⬝ᵥ ψ = 1) : Electrons Λ (Matrix (Conf Λ) (Conf Λ) ℝ) where
  c x σ := res (annihilate x σ)
  ω := { toFun := fun A => ψ ⬝ᵥ A *ᵥ ψ
         map_add' := by simp [Matrix.add_mulVec]
         map_smul' := by simp [Matrix.smul_mulVec] }
  cc x σ τ := by
    --> ⊢ res (annihilate x σ) * res (annihilate x τ) = 0
    rw [← keeps_ann]; ext s t
    --> s t : Conf Λ  ⊢ res (annihilate x σ * annihilate x τ) s t = 0 s t
    rw [res_apply, ann_mul, ann_apply, if_neg (c := _ ∧ _)]
    --> ⊢ (if (x, σ) ∈ ↑s then 0 else jw (x, σ) ↑s * 0) = 0 s t
    · simp
    --> ⊢ ¬((x, τ) ∉ insert (x, σ) ↑s ∧ ↑t = insert (x, τ) (insert (x, σ) ↑s))
    · rintro ⟨h1, h2⟩
      --> h1 : (x, τ) ∉ insert (x, σ) ↑s;  h2 : ↑t = insert (x, τ) (insert (x, σ) ↑s)  ⊢ False
      have := t.2 x
      --> this : (x, 0) ∈ ↑t → (x, 1) ∉ ↑t
      rw [h2] at this
      --> this : (x, 0) ∈ insert (x, τ) (insert (x, σ) ↑s) → (x, 1) ∉ insert (x, τ) (insert (x, σ) ↑s)
      fin_cases σ <;> fin_cases τ <;> simp at this h1
  ccs x σ τ := by
    --> ⊢ res (annihilate x σ) * star (res (annihilate x τ)) = if σ = τ then holeOp fun σ => res (annihilate x σ) else 0
    simp only [holeOp, ← res_transpose, ← keeps_ann x _ _]
    --> ⊢ res (annihilate x σ) * res (annihilate x τ)ᵀ = if σ = τ then 1 - res ((annihilate x 0)ᵀ * annihilate x 0) - res ((annihilate x 1)ᵀ * annihilate x 1) else 0
    ext s t
    --> s t : Conf Λ  ⊢ (res (annihilate x σ) * res (annihilate x τ)ᵀ) s t = (if σ = τ then … else 0) s t
    rw [res_ann_mul, ann_mul, Matrix.transpose_apply, ann_apply']
    --> ⊢ (if Ok (insert (x, σ) ↑s) then if (x, σ) ∈ ↑s then 0 else jw (x, σ) ↑s * if (x, τ) ∈ insert (x, σ) ↑s ∧ ↑t = (insert (x, σ) ↑s).erase (x, τ) then jw (x, τ) ↑t else 0 else 0) = …
    simp only [ok_insert s.2]
    --> ⊢ (if (x, 1 - σ) ∉ ↑s then … else 0) = …
    obtain ⟨s, hs⟩ := s
    --> s : Finset (Λ × Fin 2);  hs : Ok s
    --> ⊢ (if (x, 1 - σ) ∉ ↑⟨s, hs⟩ then if (x, σ) ∈ ↑⟨s, hs⟩ then 0 else jw (x, σ) ↑⟨s, hs⟩ * if (x, τ) ∈ insert (x, σ) ↑⟨s, hs⟩ ∧ ↑t = (insert (x, σ) ↑⟨s, hs⟩).erase (x, τ) then jw (x, τ) ↑t else 0 else 0) = … ⟨s, hs⟩ t
    obtain ⟨t, ht⟩ := t
    --> t : Finset (Λ × Fin 2);  ht : Ok t
    --> ⊢ (if (x, 1 - σ) ∉ ↑⟨s, hs⟩ then if (x, σ) ∈ ↑⟨s, hs⟩ then 0 else jw (x, σ) ↑⟨s, hs⟩ * if (x, τ) ∈ insert (x, σ) ↑⟨s, hs⟩ ∧ ↑⟨t, ht⟩ = … then jw (x, τ) ↑⟨t, ht⟩ else 0 else 0) = … ⟨s, hs⟩ ⟨t, ht⟩
    have := hs x
    --> this : (x, 0) ∈ s → (x, 1) ∉ s
    by_cases h0 : (x, 0) ∈ s <;> by_cases h1 : (x, 1) ∈ s
    --> h0 : (x, 0) ∈ s;  h1 : (x, 1) ∈ s
    · exact absurd h1 (this h0)
    --> h0 : (x, 0) ∈ s;  h1 : (x, 1) ∉ s
    all_goals
      by_cases e : t = s <;> fin_cases σ <;> fin_cases τ <;>
        simp [h0, h1, e, res_apply, number_apply, Matrix.one_apply, jw_sq, eq_comm (a := s)]
  anti x y σ τ := by rw [← keeps_ann, ← keeps_ann, ann_anti, map_neg]
  antis x y hxy σ τ := by
    --> ⊢ res (annihilate x σ) * star (res (annihilate y τ)) = -(star (res (annihilate y τ)) * res (annihilate x σ))
    rw [← res_transpose, ← keeps_ann, ← map_neg, ← ann_antis hxy]
    --> ⊢ res (annihilate x σ) * res (annihilate y τ)ᵀ = res (annihilate x σ * (annihilate y τ)ᵀ)
    ext s t
    --> s t : Conf Λ
    --> ⊢ (res (annihilate x σ) * res (annihilate y τ)ᵀ) s t = res (annihilate x σ * (annihilate y τ)ᵀ) s t
    rw [res_ann_mul, res_apply]
    --> ⊢ (if Ok (insert (x, σ) ↑s) then … ↑s ↑t else 0) = (annihilate x σ * (annihilate y τ)ᵀ) ↑s ↑t
    refine ite_eq_left_iff.2 fun h => ?_
    --> h : ¬Ok (insert (x, σ) ↑s)  ⊢ 0 = (annihilate x σ * (annihilate y τ)ᵀ) ↑s ↑t
    rw [ann_mul, Matrix.transpose_apply, ann_apply', if_neg (c := _ ∧ _)]
    --> ⊢ 0 = if (x, σ) ∈ ↑s then 0 else jw (x, σ) ↑s * 0
    · simp
    --> ⊢ ¬((y, τ) ∈ insert (x, σ) ↑s ∧ ↑t = (insert (x, σ) ↑s).erase (y, τ))
    · rintro ⟨-, h2⟩
      --> h2 : ↑t = (insert (x, σ) ↑s).erase (y, τ)  ⊢ False
      have := t.2 x
      --> this : (x, 0) ∈ ↑t → (x, 1) ∉ ↑t
      rw [ok_insert s.2, not_not] at h
      --> h : (x, 1 - σ) ∈ ↑s
      rw [h2] at this
      --> this : (x, 0) ∈ (insert (x, σ) ↑s).erase (y, τ) → (x, 1) ∉ (insert (x, σ) ↑s).erase (y, τ)
      fin_cases σ <;> simp [hxy] at this h <;> exact this h
  ω_star A := by
    --> ⊢ { toFun := fun A => ψ ⬝ᵥ A *ᵥ ψ, map_add' := ⋯, map_smul' := ⋯ } (star A) = { toFun := fun A => ψ ⬝ᵥ A *ᵥ ψ, map_add' := ⋯, map_smul' := ⋯ } A
    change ψ ⬝ᵥ Aᵀ *ᵥ ψ = ψ ⬝ᵥ A *ᵥ ψ
    rw [Matrix.mulVec_transpose, dotProduct_comm, Matrix.dotProduct_mulVec]
  ω_pos A := by
    --> ⊢ 0 ≤ { toFun := fun A => ψ ⬝ᵥ A *ᵥ ψ, map_add' := ⋯, map_smul' := ⋯ } (star A * A)
    change 0 ≤ ψ ⬝ᵥ (Aᵀ * A) *ᵥ ψ
    rw [← Matrix.mulVec_mulVec, Matrix.dotProduct_mulVec, Matrix.vecMul_transpose]
    --> ⊢ 0 ≤ A *ᵥ ψ ⬝ᵥ A *ᵥ ψ
    exact sum_nonneg fun _ _ => mul_self_nonneg _
  ω_one := by simpa using h

theorem exists_electrons {N : ℕ} {ψ : Finset (Λ × Fin 2) → ℝ} (h : IsState N ψ)
    (hd : ∀ s (x : Λ), (x, 0) ∈ s → (x, 1) ∈ s → ψ s = 0) :
    ∃ (R : Type) (_ : Ring R) (_ : StarRing R) (_ : Algebra ℝ R) (_ : StarModule ℝ R) (F : Electrons Λ R),
      (∀ J x y, F.ω (bondOp J (F.c x) (F.c y)) = mean (-hop x y - J • singlet x y) ψ) ∧
      ∑ x, F.ω (holeOp (F.c x)) = Fintype.card Λ - N := by
  have h0 : ∀ s, ¬Ok s → ψ s = 0 := fun s hs => by
    --> s : Finset (Λ × Fin 2);  hs : ¬Ok s  ⊢ ψ s = 0
    by_contra e; /-> e : ¬ψ s = 0  ⊢ False -/ exact hs fun x a b => e (hd s x a b)
  let F := electrons (fun s : Conf Λ => ψ s) (by
    --> ⊢ ((fun s => ψ ↑s) ⬝ᵥ fun s => ψ ↑s) = 1
    rw [← h.2, sum_conf _ fun s hs => by simp [h0 s hs]]; /-> ⊢ ((fun s => ψ ↑s) ⬝ᵥ fun s => ψ ↑s) = ∑ s, ψ ↑s ^ 2 -/ simp [dotProduct, sq])
  have hω : ∀ A, F.ω (res A) = mean A ψ := by
    intro A
    --> A : Operator Λ
    change ∑ s : Conf Λ, ψ s * ∑ t : Conf Λ, A s t * ψ t = ∑ s, ψ s * ∑ t, A s t * ψ t
    rw [sum_conf _ fun s hs => by simp [h0 s hs]]
    --> ⊢ ∑ s, ψ ↑s * ∑ t, A ↑s ↑t * ψ ↑t = ∑ s, ψ ↑s * ∑ t, A (↑s) t * ψ t
    exact sum_congr rfl fun s _ => by rw [sum_conf _ fun s hs => by simp [h0 s hs]]
  have hc : ∀ x σ, F.c x σ = res (annihilate x σ) := fun _ _ => rfl
  refine ⟨_, _, _, _, _, F, fun J x y => ?_, ?_⟩
  --> J : ℝ;  x y : Λ  ⊢ F.ω (bondOp J (F.c x) (F.c y)) = mean (-hop x y - J • singlet x y) ψ
  · have : Keeps (annihilate x 0 * annihilate y 1 - annihilate x 1 * annihilate y 0) := fun A => by
      --> A : Operator Λ
      --> ⊢ res (A * (annihilate x 0 * annihilate y 1 - annihilate x 1 * annihilate y 0)) = res A * res (annihilate x 0 * annihilate y 1 - annihilate x 1 * annihilate y 0)
      simp only [mul_sub, map_sub, ← mul_assoc, keeps_ann _ _ _]
    rw [← hω]
    --> ⊢ F.ω (bondOp J (F.c x) (F.c y)) = F.ω (res (-hop x y - J • singlet x y))
    congr 1
    --> ⊢ bondOp J (F.c x) (F.c y) = res (-hop x y - J • singlet x y)
    simp only [bondOp, hc, hop, singlet, map_sub, map_neg, map_sum, map_add, map_smul, this _, keeps_ann _ _ _, res_transpose]
  --> ⊢ ∑ x, F.ω (holeOp (F.c x)) = ↑(Fintype.card Λ) - ↑N
  · have h1 : ∀ x σ, F.ω (star (F.c x σ) * F.c x σ) = ∑ s, if (x, σ) ∈ s then ψ s ^ 2 else 0 := by
      intro x σ
      --> x : Λ;  σ : Fin 2
      rw [hc, ← res_transpose, ← keeps_ann, hω]
      --> ⊢ mean ((annihilate x σ)ᵀ * annihilate x σ) ψ = ∑ s, if (x, σ) ∈ s then ψ s ^ 2 else 0
      refine sum_congr rfl fun s _ => ?_
      --> s : Finset (Λ × Fin 2);  x✝ : s ∈ univ
      --> ⊢ ψ s * (((annihilate x σ)ᵀ * annihilate x σ) *ᵥ ψ) s = if (x, σ) ∈ s then ψ s ^ 2 else 0
      by_cases e : (x, σ) ∈ s <;> simp [Matrix.mulVec, dotProduct, number_apply, e, sq]
    have h2 : ∑ m : Λ × Fin 2, ∑ s, (if m ∈ s then ψ s ^ 2 else 0) = N := by
      rw [sum_comm, ← mul_one (N : ℝ), ← h.2, mul_sum]
      --> ⊢ (∑ y, ∑ x, if x ∈ y then ψ y ^ 2 else 0) = ∑ i, ↑N * ψ i ^ 2
      refine sum_congr rfl fun s _ => ?_
      --> s : Finset (Λ × Fin 2);  x✝ : s ∈ univ  ⊢ (∑ x, if x ∈ s then ψ s ^ 2 else 0) = ↑N * ψ s ^ 2
      by_cases e : s.card = N
      --> e : #s = N
      · simp [e]
      --> e : ¬#s = N
      · simp [h.1 s e]
    simp only [holeOp, map_sub, F.ω_one, h1, sum_sub_distrib, ← h2, Fintype.sum_prod_type, Fin.sum_univ_two, sum_add_distrib,
      sum_const, card_univ, nsmul_eq_mul]
    --> ⊢ ((↑(Fintype.card Λ) * 1 - ∑ x, ∑ s, if (x, 0) ∈ s then ψ s ^ 2 else 0) - ∑ x, ∑ s, if (x, 1) ∈ s then ψ s ^ 2 else 0) = ↑(Fintype.card Λ) - ((∑ x, ∑ s, if (x, 0) ∈ s then ψ s ^ 2 else 0) + ∑ x, ∑ s, if (x, 1) ∈ s then ψ s ^ 2 else 0)
    ring

end Fock

/-! ## The average over all placements of the cluster on the lattice -/
section Average
variable {G : Type} [AddCommGroup G] [Fintype G] (u v : G)

abbrev Place (G : Type) := (Bool × Bool × Bool) × G
def axis (s b : Bool) : G := if b then -(if s then v else u) else (if s then v else u)
def point (γ : Place G) (p : ℤ × ℤ) : G := γ.2 + (p.1 • axis u v γ.1.1 γ.1.2.1 + p.2 • axis u v (!γ.1.1) γ.1.2.2)
def Moves (f : ℤ × ℤ → ℤ × ℤ) : Prop := ∃ e : Place G ≃ Place G, ∀ γ p, point u v (e γ) p = point u v γ (f p)
def coords (z : ℕ) : ℤ × ℤ := ((z / 32 % 32 : ℕ), (z % 32 : ℕ))

lemma axis_not (s b) : axis u v s (!b) = -axis u v s b := by cases b <;> simp [axis]

lemma moves_offset (g d : ℕ) : ∃ f, Moves u v f ∧ ∀ z w, offset g z w = d → f (coords z) = coords w := by
  have comp : ∀ {f f'}, Moves u v f → Moves u v f' → Moves u v (f ∘ f') := by
    rintro f f' ⟨e, h⟩ ⟨e', h'⟩; /-> f f' : ℤ × ℤ → ℤ × ℤ;  e : Place G ≃ Place G;  h : ∀ (γ : Place G) (p : ℤ × ℤ), point u v (e γ) p = point u v γ (f p);  e' : Place G ≃ Place G;  h' : ∀ (γ : Place G) (p : ℤ × ℤ), point u v (e' γ) p = point u v γ (f' p) -/ exact ⟨e.trans e', fun γ p => by simp only [Equiv.trans_apply, h, h', Function.comp]⟩
  have opt : ∀ (P : Prop) [Decidable P] {f}, Moves u v f → Moves u v fun p => if P then p else f p := by
    intro P _ f h
    --> P : Prop;  f : ℤ × ℤ → ℤ × ℤ;  h : Moves u v f
    by_cases e : P
    --> e : P
    · exact ⟨.refl _, by simp [e]⟩
    --> e : ¬P
    · simpa [e] using h
  have tr : ∀ q, Moves u v (· + q) := fun q =>
    ⟨Equiv.prodCongrRight fun b => Equiv.addRight (point u v (b, 0) q), fun ⟨b, x⟩ p => by
      --> q : ℤ × ℤ;  x✝ : Place G;  p : ℤ × ℤ;  b : Bool × Bool × Bool;  x : G
      --> ⊢ point u v ((Equiv.prodCongrRight fun b => Equiv.addRight (point u v (b, 0) q)) (b, x)) p = point u v (b, x) ((fun x => x + q) p)
      change point u v (b, x + point u v (b, 0) q) p = _
      --> ⊢ point u v (b, x + point u v (b, 0) q) p = point u v (b, x) ((fun x => x + q) p)
      simp only [point, Prod.fst_add, Prod.snd_add, add_smul]; /-> ⊢ x + (0 + (q.1 • axis u v b.1 b.2.1 + q.2 • axis u v (!b.1) b.2.2)) + (p.1 • axis u v b.1 b.2.1 + p.2 • axis u v (!b.1) b.2.2) = x + (p.1 • axis u v b.1 b.2.1 + q.1 • axis u v b.1 b.2.1 + (p.2 • axis u v (!b.1) b.2.2 + q.2 • axis u v (!b.1) b.2.2)) -/ abel⟩
  have sw : Moves u v fun p => (p.2, p.1) :=
    ⟨Function.Involutive.toPerm (fun γ => ((!γ.1.1, γ.1.2.2, γ.1.2.1), γ.2)) fun γ => by simp, fun γ p => by
      --> γ : Place G;  p : ℤ × ℤ
      --> ⊢ point u v ((Function.Involutive.toPerm (fun γ => ((!γ.1.1, γ.1.2.2, γ.1.2.1), γ.2)) ⋯) γ) p = point u v γ ((fun p => (p.2, p.1)) p)
      change point u v ((!γ.1.1, γ.1.2.2, γ.1.2.1), γ.2) p = _
      --> ⊢ point u v ((!γ.1.1, γ.1.2.2, γ.1.2.1), γ.2) p = point u v γ ((fun p => (p.2, p.1)) p)
      simp only [point, Bool.not_not]; /-> ⊢ γ.2 + (p.1 • axis u v (!γ.1.1) γ.1.2.2 + p.2 • axis u v γ.1.1 γ.1.2.1) = γ.2 + (p.2 • axis u v γ.1.1 γ.1.2.1 + p.1 • axis u v (!γ.1.1) γ.1.2.2) -/ abel⟩
  have nx : Moves u v fun p => (-p.1, p.2) :=
    ⟨Function.Involutive.toPerm (fun γ => ((γ.1.1, !γ.1.2.1, γ.1.2.2), γ.2)) fun γ => by simp, fun γ p => by
      --> γ : Place G;  p : ℤ × ℤ
      --> ⊢ point u v ((Function.Involutive.toPerm (fun γ => ((γ.1.1, !γ.1.2.1, γ.1.2.2), γ.2)) ⋯) γ) p = point u v γ ((fun p => (-p.1, p.2)) p)
      change point u v ((γ.1.1, !γ.1.2.1, γ.1.2.2), γ.2) p = _
      --> ⊢ point u v ((γ.1.1, !γ.1.2.1, γ.1.2.2), γ.2) p = point u v γ ((fun p => (-p.1, p.2)) p)
      simp [point, axis_not]⟩
  have ny := comp sw (comp nx sw)
  --> ny : Moves u v ((fun p => (p.2, p.1)) ∘ (fun p => (-p.1, p.2)) ∘ fun p => (p.2, p.1))
  refine ⟨_, comp (tr (((d / 64 : ℕ) : ℤ) - 32, ((d % 64 : ℕ) : ℤ) - 32)) (comp (opt (g / 2 % 2 = 0) (comp (tr (0, 31)) ny))
    (comp (opt (g % 2 = 0) (comp (tr (31, 0)) nx)) (opt (g < 4) sw))), fun z w h => ?_⟩
  --> z w : ℕ;  h : offset g z w = d
  --> ⊢ ((fun x => x + (↑(d / 64) - 32, ↑(d % 64) - 32)) ∘ (fun p => if g / 2 % 2 = 0 then p else ((fun x => x + (0, 31)) ∘ (fun p => (p.2, p.1)) ∘ (fun p => (-p.1, p.2)) ∘ fun p => (p.2, p.1)) p) ∘ (fun p => if g % 2 = 0 then p else ((fun x => x + (31, 0)) ∘ fun p => (-p.1, p.2)) p) ∘ fun p => if g < 4 then p else (p.2, p.1)) (coords z) = coords w
  clear * - h
  simp only [offset, movX, movY] at h
  --> h : (w / 32 % 32 + 32 - if g % 2 = 0 then if g < 4 then z / 32 % 32 else z % 32 else 31 - if g < 4 then z / 32 % 32 else z % 32) * 64 + (w % 32 + 32 - if g / 2 % 2 = 0 then if g < 4 then z % 32 else z / 32 % 32 else 31 - if g < 4 then z % 32 else z / 32 % 32) = d
  simp only [Function.comp, coords]
  split_ifs at h ⊢ <;> simp only [Prod.mk_add_mk, Prod.mk.injEq] <;> omega

variable {R : Type} [Ring R] [StarRing R] [Algebra ℝ R] [StarModule ℝ R] (F : Electrons G R)

def Roomy : Prop := ∀ x y : ℤ, |x| < 32 → |y| < 32 → x • u + y • v = 0 → x = 0 ∧ y = 0

lemma point_ne (h : Roomy u v) (γ : Place G) {z w} (hz : z < 1024) (hw : w < 1024) (hzw : z ≠ w) :
    point u v γ (coords z) ≠ point u v γ (coords w) := by
  have sw : ∀ {u v : G}, Roomy u v → Roomy v u := fun h x y a b c => (h y x b a (by rwa [add_comm])).symm
  have ng : ∀ {u v : G}, Roomy u v → Roomy (-u) v := fun h x y a b c => by
    --> h : Roomy u✝ v✝;  x y : ℤ;  a : |x| < 32;  b : |y| < 32;  c : x • -u✝ + y • v✝ = 0  ⊢ x = 0 ∧ y = 0
    simpa using h (-x) y (by simpa) b (by simpa using c)
  have : Roomy (axis u v γ.1.1 γ.1.2.1) (axis u v (!γ.1.1) γ.1.2.2) := by
    obtain ⟨⟨_ | _, _ | _, _ | _⟩, _⟩ := γ
    --> ⊢ Roomy (axis u v ((false, false, false), snd✝).1.1 ((false, false, false), snd✝).1.2.1) (axis u v (!((false, false, false), snd✝).1.1) ((false, false, false), snd✝).1.2.2)
    exacts [h, sw (ng (sw h)), ng h, ng (sw (ng (sw h))), sw h, sw (ng h), ng (sw h), ng (sw (ng h))]
  intro e
  --> e : point u v γ (coords z) = point u v γ (coords w)  ⊢ False
  have := this ((coords z).1 - (coords w).1) ((coords z).2 - (coords w).2) (by simp only [coords, abs_lt]; /-> ⊢ -32 < ↑(z / 32 % 32) - ↑(w / 32 % 32) ∧ ↑(z / 32 % 32) - ↑(w / 32 % 32) < 32 -/ omega)
    (by simp only [coords, abs_lt]; omega) (by rw [← sub_eq_zero.2 e]; simp only [point, sub_smul]; /-> ⊢ (coords z).1 • axis u v γ.1.1 γ.1.2.1 - (coords w).1 • axis u v γ.1.1 γ.1.2.1 + ((coords z).2 • axis u v (!γ.1.1) γ.1.2.2 - (coords w).2 • axis u v (!γ.1.1) γ.1.2.2) = γ.2 + ((coords z).1 • axis u v γ.1.1 γ.1.2.1 + (coords z).2 • axis u v (!γ.1.1) γ.1.2.2) - (γ.2 + ((coords w).1 • axis u v γ.1.1 γ.1.2.1 + (coords w).2 • axis u v (!γ.1.1) γ.1.2.2)) -/ abel)
  --> this : (coords z).1 - (coords w).1 = 0 ∧ (coords z).2 - (coords w).2 = 0
  simp only [coords] at this; /-> this : ↑(z / 32 % 32) - ↑(w / 32 % 32) = 0 ∧ ↑(z % 32) - ↑(w % 32) = 0 -/ omega

def averaged (h : Roomy u v) : Setting (Place G → R) where
  c z σ γ := F.c (point u v γ (coords z)) σ
  ω := { toFun := fun A => (∑ γ, F.ω (A γ)) / (8 * Fintype.card G)
         map_add' := by simp [sum_add_distrib, add_div]
         map_smul' := by simp [← mul_sum, mul_div_assoc] }
  cc z σ τ := funext fun γ => F.cc _ _ _
  ccs z σ τ := funext fun γ => (F.ccs _ _ _).trans (by split_ifs <;> rfl)
  anti z w _ _ _ σ τ := funext fun γ => F.anti _ _ _ _
  antis z w hz hw hzw σ τ := funext fun γ => F.antis _ _ (point_ne u v h γ hz hw hzw) _ _
  ω_star A := by simp [F.ω_star]
  ω_pos A := div_nonneg (sum_nonneg fun γ _ => F.ω_pos _) (by positivity)
  ω_one := by simp [F.ω_one]
  symm g d := by
    --> ⊢ ∃ φ, (∀ (a : Place G → R), { toFun := fun A => (∑ γ, F.ω (A γ)) / (8 * ↑(Fintype.card G)), map_add' := ⋯, map_smul' := ⋯ } (φ a) = { toFun := fun A => (∑ γ, F.ω (A γ)) / (8 * ↑(Fintype.card G)), map_add' := ⋯, map_smul' := ⋯ } a) ∧ ∀ (z w : ℕ), offset g z w = d → ∀ (σ : Fin 2), (φ fun γ => F.c (point u v γ (coords z)) σ) = fun γ => F.c (point u v γ (coords w)) σ
    obtain ⟨f, ⟨e, he⟩, hf⟩ := moves_offset u v g d
    --> f : ℤ × ℤ → ℤ × ℤ;  hf : ∀ (z w : ℕ), offset g z w = d → f (coords z) = coords w
    --> e : Place G ≃ Place G;  he : ∀ (γ : Place G) (p : ℤ × ℤ), point u v (e γ) p = point u v γ (f p)
    refine ⟨{ toFun := fun A γ => A (e γ), map_one' := rfl, map_mul' := fun _ _ => rfl, map_zero' := rfl,
              map_add' := fun _ _ => rfl, commutes' := fun _ => rfl, map_star' := fun _ => rfl }, fun A => ?_, fun z w h σ => funext fun γ => ?_⟩
    --> A : Place G → R
    --> ⊢ … ({ toFun := fun A γ => A (e γ), map_one' := ⋯, map_mul' := ⋯, map_zero' := ⋯, map_add' := ⋯, commutes' := ⋯, map_star' := ⋯ } A) = … A
    · exact congrArg (· / _) (e.sum_comp fun γ => F.ω (A γ))
    --> z w : ℕ;  h : offset g z w = d;  σ : Fin 2;  γ : Place G
    --> ⊢ { toFun := fun A γ => A (e γ), map_one' := ⋯, map_mul' := ⋯, map_zero' := ⋯, map_add' := ⋯, commutes' := ⋯, map_star' := ⋯ } (fun γ => F.c (point u v γ (coords z)) σ) γ = F.c (point u v γ (coords w)) σ
    · exact congrArg (F.c · σ) ((he _ _).trans (congrArg _ (hf z w h)))

theorem exists_setting (h : Roomy u v) : ∃ S : Setting (Place G → R),
    (∀ z, S.ω (hole S z) = (∑ x, F.ω (holeOp (F.c x))) / Fintype.card G) ∧ ∀ J, 2 * S.ω (bondOp J (S.c 495) (S.c 496)) =
      (∑ x, (F.ω (bondOp J (F.c x) (F.c (x + u))) + F.ω (bondOp J (F.c x) (F.c (x + v))))) / Fintype.card G := by
  have shift : ∀ (f : G → ℝ) a, ∑ x, f (x + a) = ∑ x, f x := fun f a => Equiv.sum_comp (Equiv.addRight a) f
  refine ⟨averaged u v F h, fun z => ?_, fun J => ?_⟩
  --> z : ℕ
  --> ⊢ (averaged u v F h).ω (hole (averaged u v F h) z) = (∑ x, F.ω (holeOp (F.c x))) / ↑(Fintype.card G)
  · change (∑ γ, F.ω (holeOp (F.c (point u v γ (coords z))))) / _ = _
    --> ⊢ (∑ γ, F.ω (holeOp (F.c (point u v γ (coords z))))) / (8 * ↑(Fintype.card G)) = …
    rw [Fintype.sum_prod_type]
    --> ⊢ (∑ x, ∑ y, F.ω (holeOp (F.c (point u v (x, y) (coords z))))) / (8 * ↑(Fintype.card G)) = …
    simp only [point, shift fun x => F.ω (holeOp (F.c x))]
    --> ⊢ (∑ x, ∑ x, F.ω (holeOp (F.c x))) / (8 * ↑(Fintype.card G)) = (∑ x, F.ω (holeOp (F.c x))) / ↑(Fintype.card G)
    simp; /-> ⊢ (8 * ∑ x, F.ω (holeOp (F.c x))) / (8 * ↑(Fintype.card G)) = (∑ x, F.ω (holeOp (F.c x))) / ↑(Fintype.card G) -/ ring
  --> J : ℝ
  --> ⊢ 2 * (averaged u v F h).ω (bondOp J ((averaged u v F h).c 495) ((averaged u v F h).c 496)) = …
  · let b := fun x y => F.ω (bondOp J (F.c x) (F.c y))
    change 2 * ((∑ γ, b (point u v γ (coords 495)) (point u v γ (coords 496))) / _) = (∑ x, (b x (x + u) + b x (x + v))) / _
    --> ⊢ 2 * ((∑ γ, b (point u v γ (coords 495)) (point u v γ (coords 496))) / (8 * ↑(Fintype.card G))) = (∑ x, (b x (x + u) + b x (x + v))) / ↑(Fintype.card G)
    have symm : ∀ x y, b x y = b y x := fun x y => by
      --> x y : G  ⊢ b x y = b y x
      have : F.c x 0 * F.c y 1 - F.c x 1 * F.c y 0 = F.c y 0 * F.c x 1 - F.c y 1 * F.c x 0 := by
        rw [F.anti x y, F.anti x y]; /-> ⊢ -(F.c y 1 * F.c x 0) - -(F.c y 0 * F.c x 1) = F.c y 0 * F.c x 1 - F.c y 1 * F.c x 0 -/ abel
      simp only [b, bondOp, this, add_comm]
    clear_value b
    have h1 : ∀ γ, point u v γ (coords 496) = point u v γ (coords 495) + axis u v (!γ.1.1) γ.1.2.2 := fun γ => by
      --> γ : Place G  ⊢ point u v γ (coords 496) = point u v γ (coords 495) + axis u v (!γ.1.1) γ.1.2.2
      simp [point, coords]; /-> ⊢ γ.2 + (15 • axis u v γ.1.1 γ.1.2.1 + 16 • axis u v (!γ.1.1) γ.1.2.2) = γ.2 + (15 • axis u v γ.1.1 γ.1.2.1 + 15 • axis u v (!γ.1.1) γ.1.2.2) + axis u v (!γ.1.1) γ.1.2.2 -/ module
    have h2 : ∀ a, ∑ x, b x (x + -a) = ∑ x, b x (x + a) := fun a => by
      --> a : G  ⊢ ∑ x, b x (x + -a) = ∑ x, b x (x + a)
      rw [← shift _ a]; /-> ⊢ ∑ x, b (x + a) (x + a + -a) = ∑ x, b x (x + a) -/ simp [symm (_ + a)]
    have h3 : ∀ a e, ∑ x, b (x + a) (x + a + e) = ∑ x, b x (x + e) := fun a e => shift (fun x => b x (x + e)) a
    simp only [h1]
    --> ⊢ 2 * ((∑ x, b (point u v x (coords 495)) (point u v x (coords 495) + axis u v (!x.1.1) x.1.2.2)) / (8 * ↑(Fintype.card G))) = …
    simp [Fintype.sum_prod_type, point, h3, axis, h2, sum_add_distrib]
    --> ⊢ 2 * ((∑ x, b x (x + u) + ∑ x, b x (x + v) + (∑ x, b x (x + u) + ∑ x, b x (x + v)) + (∑ x, b x (x + u) + ∑ x, b x (x + v) + (∑ x, b x (x + u) + ∑ x, b x (x + v)))) / (8 * ↑(Fintype.card G))) = (∑ x, b x (x + u) + ∑ x, b x (x + v)) / ↑(Fintype.card G)
    ring

end Average
end
end TJ
/-! ## The limit of a large lattice -/
namespace TJ
open Finset Numerics Filter
open scoped Matrix

lemma roomy {L : ℕ} [NeZero L] (hL : 32 ≤ L) : Roomy (G := Site L) (toLex (1, 0)) (toLex (0, 1)) := by
  have key : ∀ x : ℤ, |x| < 32 → x • (1 : Fin L) = 0 → x = 0 := by
    intro x hx h
    --> x : ℤ;  hx : |x| < 32;  h : x • 1 = 0
    obtain ⟨n, rfl⟩ : ∃ n, L = n + 1 := ⟨L - 1, by omega⟩
    have h : x • (1 : ZMod (n + 1)) = 0 := h
    rw [zsmul_one, ZMod.intCast_zmod_eq_zero_iff_dvd] at h
    --> h : ↑(n + 1) ∣ x
    exact Int.eq_zero_of_abs_lt_dvd h (by omega)
  intro x y hx hy h
  --> x y : ℤ;  hx : |x| < 32;  hy : |y| < 32;  h : x • toLex (1, 0) + y • toLex (0, 1) = 0
  --> ⊢ x = 0 ∧ y = 0
  have h : x • ((1, 0) : Fin L × Fin L) + y • (0, 1) = 0 := h
  exact ⟨key x hx (by simpa using congrArg Prod.fst h), key y hy (by simpa using congrArg Prod.snd h)⟩

theorem claim (H : Facts) (hJ : coupling = exchange) (hn : Numerics.density = filling) (h0 : 0 ≤ filling) : Claim claimed := by
  have lim : Tendsto (fun L : ℕ => (⌊filling * (L : ℝ) ^ 2⌋₊ : ℝ) / (L : ℝ) ^ 2) atTop (nhds filling) :=
    (tendsto_nat_floor_mul_div_atTop h0).comp ((tendsto_pow_atTop two_ne_zero).comp tendsto_natCast_atTop_atTop)
  have e1 := (lim.const_sub 1).eventually_lt_const (u := holes) (by rw [holes, hn]; /-> ⊢ 1 - filling < 1 - filling + 1e-10 -/ norm_num)
  --> e1 : ∀ᶠ (a : ℕ) in atTop, 1 - ↑⌊filling * ↑a ^ 2⌋₊ / ↑a ^ 2 < holes
  have e2 := (((lim.const_sub Numerics.density).const_mul (coupling * (1 - centre) - potential)).const_add level).eventually_const_lt
    (u := claimed) (by rw [hn, sub_self, mul_zero, add_zero]; /-> ⊢ claimed < level -/ exact claimed_lt H)
  --> e2 : ∀ᶠ (a : ℕ) in atTop, claimed < level + (coupling * (1 - centre) - potential) * (density - ↑⌊filling * ↑a ^ 2⌋₊ / ↑a ^ 2)
  filter_upwards [e1, e2, eventually_ge_atTop 32] with L e1 e2 hL _ ψ hψ hd
  --> L : ℕ;  e1 : 1 - ↑⌊filling * ↑L ^ 2⌋₊ / ↑L ^ 2 < holes
  --> e2 : claimed < level + (coupling * (1 - centre) - potential) * (density - ↑⌊filling * ↑L ^ 2⌋₊ / ↑L ^ 2)
  --> hL : 32 ≤ L;  ψ : Finset (Site L × Fin 2) → ℝ;  hψ : IsState ⌊filling * ↑L ^ 2⌋₊ ψ
  --> hd : ∀ (s : Finset (Site L × Fin 2)) (x : Site L), (x, 0) ∈ s → (x, 1) ∈ s → ψ s = 0
  --> ⊢ ↑L ^ 2 * claimed ≤ mean (hamiltonian L) ψ
  obtain ⟨R, _, _, _, _, F, f1, f2⟩ := exists_electrons hψ hd
  --> R : Type;  w✝³ : Ring R;  w✝² : StarRing R;  w✝¹ : Algebra ℝ R;  w✝ : StarModule ℝ R
  --> F : Electrons (Site L) R
  --> f1 : ∀ (J : ℝ) (x y : Site L), F.ω (bondOp J (F.c x) (F.c y)) = mean (-hop x y - J • singlet x y) ψ
  --> f2 : ∑ x, F.ω (holeOp (F.c x)) = ↑(Fintype.card (Site L)) - ↑⌊filling * ↑L ^ 2⌋₊
  obtain ⟨S, s1, s2⟩ := exists_setting _ _ F (roomy hL)
  --> S : Setting (Place (Site L) → R)
  --> s1 : ∀ (z : ℕ), S.ω (hole S z) = (∑ x, F.ω (holeOp (F.c x))) / ↑(Fintype.card (Site L))
  --> s2 : ∀ (J : ℝ), 2 * S.ω (bondOp J (S.c 495) (S.c 496)) = (∑ x, (F.ω (bondOp J (F.c x) (F.c (x + toLex (1, 0)))) + F.ω (bondOp J (F.c x) (F.c (x + toLex (0, 1)))))) / ↑(Fintype.card (Site L))
  have hc : (Fintype.card (Site L) : ℝ) = (L : ℝ) ^ 2 := by simp [sq]
  have hp : (0 : ℝ) < (L : ℝ) ^ 2 := by positivity
  have := e2.le.trans (cluster_bound S H _ (fun z => by rw [s1, f2, hc, sub_div, div_self hp.ne']) e1.le)
  --> this : claimed ≤ 2 * S.ω (bondOp coupling (S.c 495) (S.c 496))
  rw [s2, hc, le_div_iff₀' hp] at this
  --> this : ↑L ^ 2 * claimed ≤ ∑ x, (F.ω (bondOp coupling (F.c x) (F.c (x + toLex (1, 0)))) + F.ω (bondOp coupling (F.c x) (F.c (x + toLex (0, 1)))))
  refine this.trans_eq ?_
  --> ⊢ ∑ x, (F.ω (bondOp coupling (F.c x) (F.c (x + toLex (1, 0)))) + F.ω (bondOp coupling (F.c x) (F.c (x + toLex (0, 1))))) = mean (hamiltonian L) ψ
  simp only [f1, hJ, hamiltonian, bond, mean, Matrix.sum_mulVec, dotProduct_sum, Matrix.add_mulVec, dotProduct_add]

end TJ

theorem main : Facts → Claim (-0.6960231) := fun H => by
  --> ⊢ Claim (-0.6960231)
  have := TJ.claim H (by norm_num [Numerics.coupling, exchange]) (by norm_num [Numerics.density, filling]) (by norm_num [filling])
  --> this : Claim Numerics.claimed
  rwa [show Numerics.claimed = -0.6960231 by norm_num [Numerics.claimed]] at this
```
